# LiHe₃²⁺: spin gap: bounds proved in Lean

## Problem

I want rigorous lower and upper bounds on a spin gap, in hartree, of LiHe₃²⁺ in a three-dimensional arrangement. It is the lowest energy among states with total spin 3/2, minus the lowest among states with total spin 1/2. The Hamiltonian is the nonrelativistic Coulomb one, with fixed point nuclei, and the energy includes their repulsion. The Lean file below gives their positions in bohr.

## Result

The exact value is between 0.6152645 and 0.8353142. The bounds differ by 26% of the upper one.

## The claim in Lean 4

```lean
import Mathlib

open MeasureTheory

abbrev Space := EuclideanSpace ℝ (Fin 3)

/-- `N` quantum particles: their masses, their potential energy, and a condition on their wave function. -/
structure Particles (N : ℕ) where
  mass : Fin N → ℝ
  potential : (Fin N → Space) → ℝ
  Allowed : ((Fin N → Space) → ℝ) → Prop

def Particles.IsState {N : ℕ} (S : Particles N) (ψ : (Fin N → Space) → ℝ) : Prop :=
  ContDiff ℝ (⊤ : ℕ∞) ψ ∧ HasCompactSupport ψ ∧ S.Allowed ψ ∧ ∫ x, ψ x ^ 2 = 1

noncomputable def kinetic {N : ℕ} (mass : Fin N → ℝ) (ψ : (Fin N → Space) → ℝ)
    (x : Fin N → Space) : ℝ :=
  ∑ i, ∑ k, fderiv ℝ ψ x (Pi.single i (EuclideanSpace.single k 1)) ^ 2 / (2 * mass i)

noncomputable def Particles.energy {N : ℕ} (S : Particles N) (ψ : (Fin N → Space) → ℝ) : ℝ :=
  ∫ x, (kinetic S.mass ψ x + S.potential x * ψ x ^ 2)

noncomputable def Particles.groundEnergy {N : ℕ} (S : Particles N) : ℝ :=
  sInf (S.energy '' {ψ | S.IsState ψ})

/-- The Pauli principle for electrons, of which the first `up` have spin up and the rest spin down. -/
def Pauli {N : ℕ} (up : ℕ) (ψ : (Fin N → Space) → ℝ) : Prop :=
  ∀ i j : Fin N, i ≠ j → (i.val < up ↔ j.val < up) → ∀ x, ψ (x ∘ Equiv.swap i j) = -ψ x

/-- The Coulomb energy of electrons at `x`, among nuclei given as (charge, position). -/
noncomputable def coulomb {N : ℕ} (nuclei : List (ℝ × Space)) (x : Fin N → Space) : ℝ :=
  ∑ i, ((∑ j ∈ Finset.Iio i, 1 / ‖x i - x j‖) - (nuclei.map fun n => n.1 / ‖x i - n.2‖).sum)

/-- The Coulomb repulsion of the nuclei, with each pair counted once. -/
noncomputable def nuclearRepulsion : List (ℝ × Space) → ℝ
  | [] => 0
  | n :: rest => (rest.map fun m => n.1 * m.1 / ‖n.2 - m.2‖).sum + nuclearRepulsion rest

/-- `N` electrons, `up` of them with spin up, among fixed nuclei. -/
noncomputable def molecule (N up : ℕ) (nuclei : List (ℝ × Space)) : Particles N where
  mass _ := 1
  potential x := coulomb nuclei x + nuclearRepulsion nuclei
  Allowed := Pauli up

/-- The same particles, with a further condition on their wave function. -/
def Particles.restrict {N : ℕ} (S : Particles N) (P : ((Fin N → Space) → ℝ) → Prop) : Particles N :=
  { S with Allowed := fun ψ => S.Allowed ψ ∧ P ψ }

/-- The same particles, with `V` added to their potential energy. -/
def Particles.perturb {N : ℕ} (S : Particles N) (V : (Fin N → Space) → ℝ) : Particles N :=
  { S with potential := fun x => S.potential x + V x }

/-- The energy levels, by the min-max principle. They are counted from 0, with multiplicity. -/
noncomputable def Particles.level {N : ℕ} (S : Particles N) (k : ℕ) : ℝ :=
  sInf {E | ∃ ψ : Fin (k + 1) → (Fin N → Space) → ℝ, ∀ c : Fin (k + 1) → ℝ, ∑ a, c a ^ 2 = 1 →
    S.IsState (∑ a, c a • ψ a) ∧ S.energy (∑ a, c a • ψ a) ≤ E}

noncomputable def mean {N : ℕ} (f ψ : (Fin N → Space) → ℝ) : ℝ :=
  ∫ x, f x * ψ x ^ 2

/-- The value of `A` in the ground state, or its least value if there are several: the lower limit of
`A ψ` as the energy of `ψ` tends to the lowest. -/
noncomputable def Particles.groundValue {N : ℕ} (S : Particles N) (A : ((Fin N → Space) → ℝ) → ℝ) : ℝ :=
  sSup {a | ∃ ε > 0, ∀ ψ, S.IsState ψ → S.energy ψ ≤ S.groundEnergy + ε → a ≤ A ψ}

/-- Fock's condition that the spin can't be raised. With `Pauli up`, it makes the total spin exactly `up - N / 2`. -/
def PureSpin {N : ℕ} (up : ℕ) (ψ : (Fin N → Space) → ℝ) : Prop :=
  ∀ j : Fin N, up ≤ j.val → ∀ x, ψ x = ∑ i : Fin N with i.val < up, ψ (x ∘ Equiv.swap i j)

noncomputable def nuclei : List (ℝ × Space) :=
  [(3, !₂[0.073, 0.015, -2.67]), (2, !₂[-0.251, 0.962, 0.308]), (2, !₂[0.174, 1.006, 2.377]),
   (2, !₂[-0.033, -1.99, 1.32])]

noncomputable def reference : Particles 7 :=
  (molecule 7 4 nuclei).restrict fun ψ =>
    PureSpin 4 ψ

noncomputable def states : Particles 7 :=
  (molecule 7 5 nuclei).restrict fun ψ =>
    PureSpin 5 ψ

noncomputable def quantity : ℝ :=
  states.groundEnergy - reference.groundEnergy

def Claim (bound : ℝ) : Prop :=
  bound ≤ quantity
```

## Numerical facts

These assertions were checked in ball arithmetic. The proof assumes them, as the proposition `Facts` about exact real numbers, with their definitions in the namespace `Numerics`. A body of `...` stands for an array in the certificate.

```python
# Left out here: 36 repetitive lines, which define qm_gauss_derivative, qm_gauss_coefficient, qm_boys_down, qm_expansion, qm_product, sz.

def she(s: Nat) -> Real: ...
def shc(s: Nat) -> Nat: ...
def shL(s: Nat) -> Nat: ...
def psh(m: Nat) -> Nat: ...
def pl(m: Nat, k: Nat) -> Nat: ...
@table(6, 3)
def cen(c: Nat, k: Nat) -> Real:
    return ((real(0.073) if k == 0 else real(0.015) if k == 1 else real(-2.67)) if c == 0 else
        (real(-0.251) if k == 0 else real(0.962) if k == 1 else real(0.308)) if c == 1 else
        (real(0.174) if k == 0 else real(1.006) if k == 1 else real(2.377)) if c == 2 else
        (real(-0.033) if k == 0 else real(-1.99) if k == 1 else real(1.32)) if c == 3 else
        (real(1.25) if c == 5 and k == 2 else real(0)))
@table(sz(0))
def ex(s: Nat) -> Real:
    return max(she(s), 0.0009765625)
@table(sz(0), sz(0), 3)
def pmid(s: Nat, t: Nat, k: Nat) -> Real:
    return (ex(s) * cen(shc(s), k) + ex(t) * cen(shc(t), k)) / (ex(s) + ex(t))
@table(sz(0), sz(0), 3)
def pshift(s: Nat, t: Nat, k: Nat) -> Real:
    return 0 if shc(s) == shc(t) else ex(t) * (cen(shc(t), k) - cen(shc(s), k)) / (ex(s) + ex(t))
@table(sz(0), sz(0))
def phalf(s: Nat, t: Nat) -> Real:
    return 1 / (2 * (ex(s) + ex(t)))
def e_s(n: Nat) -> Nat: ...
def e_t(n: Nat) -> Nat: ...
def e_l(n: Nat) -> Nat: ...
def eoff(s: Nat, t: Nat) -> Nat: ...
def Ed(s: Nat, t: Nat, k: Nat, i: Nat, j: Nat, u: Nat) -> Real:
    return qm_product(ex(s), cen(shc(s), k), i, ex(t), cen(shc(t), k), j, u)
def epos(s: Nat, t: Nat, i: Nat, j: Nat, u: Nat) -> Nat:
    return eoff(s, t) + ((shL(t) + 3) * i * (i + shL(t) + 3) + j * (2 * i + j + 1)) // 2 + u
def eok(n: Nat, s: Nat, t: Nat, i: Nat, j: Nat, u: Nat) -> Nat:
    return 1 if e_s(n // 8) == s and e_t(n // 8) == t and e_l(n) // 512 == i and e_l(n) // 32 % 16 == j and e_l(n) % 32 == u else 0
@table(sz(1), 3)
def Et(n: Nat, k: Nat) -> Real:
    s = e_s(n // 8)
    t = e_t(n // 8)
    i = e_l(n) // 512
    j = e_l(n) // 32 % 16
    u = e_l(n) % 32
    def g(a: Nat, b: Nat, v: Nat) -> Real:
        return 0 if a + b < v else ((Et(epos(s, t, a, b, v), k) if eok(epos(s, t, a, b, v), s, t, a, b, v) == 1
            else Ed(s, t, k, a, b, v)) if epos(s, t, a, b, v) < n else Ed(s, t, k, a, b, v))
    def up(a: Nat, b: Nat, w: Real) -> Real:
        return (0 if u == 0 else phalf(s, t) * g(a, b, u - 1)) + w * g(a, b, u) + (u + 1) * g(a, b, u + 1)
    return up(i - 1, j, pshift(s, t, k)) if i > 0 else up(0, j - 1, pshift(t, s, k)) if j > 0 else Ed(s, t, k, i, j, u)
def E0(s: Nat, t: Nat, k: Nat, i: Nat, j: Nat, u: Nat) -> Real:
    n = epos(s, t, i, j, u)
    return 0 if i + j < u else Et(n, k) if eok(n, s, t, i, j, u) == 1 else Ed(s, t, k, i, j, u)
def E1(s: Nat, t: Nat, k: Nat, i: Nat, j: Nat, u: Nat) -> Real:
    return E0(s, t, k, i, j, u) if t <= s else E0(t, s, k, j, i, u)
def E2(s: Nat, t: Nat, k: Nat, i: Nat, c: Nat, j: Nat, u: Nat) -> Real:
    return (ex(s) * (4 * ex(s) * E1(s, t, k, i + 2, j, u) - (4 * i + 2) * E1(s, t, k, i, j, u))
        + (0 if i < 2 else i * (i - 1) * E1(s, t, k, i - 2, j, u))) if k == c else E1(s, t, k, i, j, u)
def E3(s: Nat, t: Nat, k: Nat, i: Nat, c: Nat, j: Nat, e: Nat, u: Nat) -> Real:
    return (ex(t) * (4 * ex(t) * E2(s, t, k, i, c, j + 2, u) - (4 * j + 2) * E2(s, t, k, i, c, j, u))
        + (0 if j < 2 else j * (j - 1) * E2(s, t, k, i, c, j - 2, u))) if k == e else E2(s, t, k, i, c, j, u)
@table(29, 29)
def hcc(t: Nat, i: Nat) -> Real:
    return qm_gauss_coefficient(t, i, 1)
def hco(i: Nat, d: Nat, x: Real) -> Real:
    return (x if i == 1 else x ** i) if d == 0 else hcc(i + d, i) if d == i else hcc(i + d, i) * x ** (i - d)
def FC(p: Real, d: Real, n: Nat) -> Real:
    return 2 * pi / p * ((-2 * p) ** n * boys(n, p * d))
def FCtop(p: Real, d: Real, n: Nat, m: Nat, top: Real) -> Real:
    return 2 * pi / p * ((-2 * p) ** n * (top if n == m else qm_boys_down(n, m - n, p * d, exp(-(p * d)), top)))
def FRc(h: Real, d: Real, n: Nat, f0: Real, f1: Real, f2: Real, f3: Real) -> Real:
    return d * (f1 + h * (2 * f2 + h * f3)) + 2 * n * (f0 + h * (2 * f1 + h * f2)) + 3 * h * (f1 + h * f2)
def p_id(s: Nat, t: Nat) -> Nat: ...
def p_s(q: Nat) -> Nat: ...
def p_t(q: Nat) -> Nat: ...
def pok(s: Nat, t: Nat) -> Nat:
    q = p_id(s, t)
    return 1 if (p_s(q) == s and p_t(q) == t) or (p_s(q) == t and p_t(q) == s) else 0
def ptop(q: Nat) -> Nat:
    return shL(p_s(q)) + shL(p_t(q))
def pdist(s: Nat, t: Nat, B: Nat) -> Real:
    return sum((pmid(s, t, k) - cen(B, k)) ** 2 for k in range(3))
@table(sz(2), 4)
def Btop(q: Nat, B: Nat) -> Real:
    return boys(ptop(q) + 6, (ex(p_s(q)) + ex(p_t(q))) * pdist(p_s(q), p_t(q), B))
@table(sz(2), 4, 21)
def FCt(q: Nat, B: Nat, n: Nat) -> Real:
    return FCtop(ex(p_s(q)) + ex(p_t(q)), pdist(p_s(q), p_t(q), B), n, ptop(q) + 6, Btop(q, B)) if n <= ptop(q) + 6 else 0
def FCm(s: Nat, t: Nat, B: Nat, n: Nat) -> Real:
    return FCt(p_id(s, t), B, n) if pok(s, t) == 1 and n <= ptop(p_id(s, t)) + 6 else FC(ex(s) + ex(t), pdist(s, t, B), n)
def FRd(s: Nat, t: Nat, B: Nat, n: Nat) -> Real:
    return FRc(phalf(s, t), pdist(s, t, B), n, FCm(s, t, B, n - 1), FCm(s, t, B, n), FCm(s, t, B, n + 1), FCm(s, t, B, n + 2))
@table(sz(2), 4, 19)
def FRt(q: Nat, B: Nat, n: Nat) -> Real:
    return FRd(p_s(q), p_t(q), B, n) if n <= ptop(q) + 4 else 0
def FRm(s: Nat, t: Nat, B: Nat, n: Nat) -> Real:
    return FRt(p_id(s, t), B, n) if pok(s, t) == 1 and n <= ptop(p_id(s, t)) + 4 else FRd(s, t, B, n)
def evn(m: Nat, c: Nat, n: Nat, e: Nat, k: Nat) -> Nat:
    return pl(m, k) + (2 if k == c else 0) + pl(n, k) + (2 if k == e else 0) + 1
def evG(B: Nat, m: Nat, c: Nat, n: Nat, e: Nat, k: Nat, i: Nat) -> Real:
    def full(x: Real) -> Real:
        return sum(E3(psh(m), psh(n), k, pl(m, k), c, pl(n, k), e, i + d) * hco(i, d, x) for d in range(min(i + 1, evn(m, c, n, e, k) - i)))
    return E3(psh(m), psh(n), k, pl(m, k), c, pl(n, k), e, 0) if i == 0 else full(pmid(psh(m), psh(n), k) - cen(B, k))
# Kernel 1/r (w = 0) or r about centre B, with second derivatives along the axes c and e (3 for none).
def ev1(w: Nat, B: Nat, m: Nat, c: Nat, n: Nat, e: Nat) -> Real:
    @table(evn(m, c, n, e, 1))
    def Gy(j: Nat) -> Real:
        return evG(B, m, c, n, e, 1, j)
    @table(evn(m, c, n, e, 2))
    def Gz(j: Nat) -> Real:
        return evG(B, m, c, n, e, 2, j)
    @table(evn(m, c, n, e, 0) + evn(m, c, n, e, 1) - 1)
    def Hz(v: Nat) -> Real:
        return sum(Gz(k) * (FCm(psh(m), psh(n), B, v + k) if w == 0 else FRm(psh(m), psh(n), B, v + k)) for k in range(evn(m, c, n, e, 2)))
    return sum(evG(B, m, c, n, e, 0, i) * sum(Gy(j) * Hz(i + j) for j in range(evn(m, c, n, e, 1))) for i in range(evn(m, c, n, e, 0)))
@table(15)
def gex(g: Nat) -> Real:
    return real(0) if g == 0 else 0.002 if g < 5 else 0.004
def g_a(g: Nat) -> Nat:
    return 333322211032100 // 10 ** g % 10
def g_b(g: Nat) -> Nat:
    return 321021010032100 // 10 ** g % 10
@table(15, 3)
def gce(g: Nat, k: Nat) -> Real:
    return (cen(g_a(g), k) + cen(g_b(g), k)) / 2
def Dd(s: Nat, t: Nat, g: Nat, k: Nat, u: Nat) -> Real:
    p = ex(s) + ex(t)
    w = p * gex(g) / (p + gex(g))
    x = pmid(s, t, k) - gce(g, k)
    return sqrt(pi / (p + gex(g))) * (qm_gauss_derivative(u, w, x) * exp(-w * x ** 2))
def dtop(q: Nat) -> Nat:
    return min(9, ptop(q))
@table(sz(2), 15, 3, 10)
def Dt(q: Nat, g: Nat, k: Nat, u: Nat) -> Real:
    return Dd(p_s(q), p_t(q), g, k, u) if u <= dtop(q) else 0
def Dm(s: Nat, t: Nat, g: Nat, k: Nat, u: Nat) -> Real:
    return Dt(p_id(s, t), g, k, u) if pok(s, t) == 1 and u <= dtop(p_id(s, t)) else Dd(s, t, g, k, u)
def gv1(g: Nat, m: Nat, c: Nat, n: Nat) -> Real:
    return prod(sum(E3(psh(m), psh(n), k, pl(m, k), c, pl(n, k), 3, u) * Dm(psh(m), psh(n), g, k, u)
        for u in range(1 if g == 0 else evn(m, c, n, 3, k))) for k in range(3))

# Two electrons. Kernel 0 is the sum of Gaussians, and any other is 1/r.
def Kc(g: Nat) -> Real: ...
def Kg(g: Nat) -> Real: ...
def FG(g: Real, p: Real, d: Real, n: Nat) -> Real:
    w = p * g / (p + g)
    return sqrt(pi / (p + g)) ** 3 * exp(-w * d) * (-2 * w) ** n
def q_s(q: Nat) -> Nat: ...
def q_t(q: Nat) -> Nat: ...
def q_k(q: Nat) -> Nat: ...
def a_q(a: Nat) -> Nat: ...
def a_i(a: Nat) -> Nat: ...
def a_j(a: Nat) -> Nat: ...
def a_c(a: Nat) -> Nat: ...
def qoff(a: Nat) -> Nat: ...
def qst(a: Nat) -> Nat: ...
def qcum(a: Nat) -> Nat: ...
def q_a(n: Nat) -> Nat: ...
def q_r(n: Nat) -> Nat: ...
def q_b(n: Nat) -> Nat: ...
def a_l(a: Nat) -> Nat:
    return a_i(a) + a_j(a) + 1
def qpos(a: Nat, b: Nat) -> Nat:
    return qoff(a) + qst(b) * a_l(a) + qcum(b)
def d_a(n: Nat) -> Nat:
    return q_a(n // 64)
def d_b(n: Nat) -> Nat:
    return q_b(q_r(d_a(n)) + n - qoff(d_a(n))) // 32
def d_i(n: Nat) -> Nat:
    return q_b(q_r(d_a(n)) + n - qoff(d_a(n))) % 32
def qok(n: Nat, a: Nat, b: Nat, i: Nat) -> Nat:
    return 1 if d_a(n) == a and d_b(n) == b and d_i(n) == i else 0
@table(sz(3))
def qex(q: Nat) -> Real:
    return ex(q_s(q)) + ex(q_t(q))
def qX(q: Nat, r: Nat, k: Nat) -> Real:
    return pmid(q_s(q), q_t(q), k) - pmid(q_s(r), q_t(r), k)
def qrho(q: Nat, r: Nat) -> Real:
    return qex(q) * qex(r) / (qex(q) + qex(r))
def qdist(q: Nat, r: Nat) -> Real:
    return sum(qX(q, r, k) ** 2 for k in range(3))
def F2k(w: Nat, p: Real, d: Real, n: Nat) -> Real:
    return sum(Kc(g) * FG(abs(Kg(g)), p, d, n) for g in range(26)) if w == 0 else FC(p, d, n)
def F2d(q: Nat, r: Nat, n: Nat) -> Real:
    return sqrt(pi / (qex(q) + qex(r))) ** 3 * F2k(q_k(q), qrho(q, r), qdist(q, r), n)
@table(sz(4))
def F2t(n: Nat) -> Real:
    return F2d(d_a(n), d_b(n), d_i(n))
def F2m(q: Nat, r: Nat, i: Nat) -> Real:
    n = qpos(q, r) + i
    return F2t(n) if qok(n, q, r, i) == 1 else F2d(q, r, i)
@table(sz(5), 3, 15)
def EP(a: Nat, k: Nat, u: Nat) -> Real:
    return E1(q_s(a_q(a)), q_t(a_q(a)), k, a_i(a), a_j(a), u)
@table(sz(5), 3, 15)
def EQ(a: Nat, k: Nat, u: Nat) -> Real:
    return (-1) ** u * EP(a, k, u)
def EE(a: Nat, b: Nat, k: Nat, u: Nat) -> Real:
    o = u + 1 - a_l(b)
    return sum(EP(a, k, o + t) * EQ(b, k, u - (o + t)) for t in range(min(u + 1, a_l(a)) - o))
def G2d(a: Nat, b: Nat, k: Nat, i: Nat) -> Real:
    x = qX(a_q(a), a_q(b), k)
    return sum(EE(a, b, k, i + d) * hco(i, d, x) for d in range(min(i + 1, a_l(a) + a_l(b) - 1 - i)))
@table(3, sz(6))
def G2t(k: Nat, n: Nat) -> Real:
    return G2d(d_a(n + sz(4)), d_b(n + sz(4)), k, d_i(n + sz(4)))
def G2m(a: Nat, b: Nat, k: Nat, i: Nat, n: Nat) -> Real:
    return G2t(k, n) if qok(n + sz(4), a, b, i) == 1 else G2d(a, b, k, i)
def H2d(a: Nat, b: Nat, v: Nat) -> Real:
    n = qpos(a, b) - sz(4)
    return sum(G2m(a, b, 2, k, n + k) * F2m(a_q(a), a_q(b), v + k) for k in range(a_l(a) + a_l(b) - 1))
def r_a(r: Nat, k: Nat) -> Nat: ...
def tri(m: Nat, n: Nat) -> Nat:
    return max(m, n) * (max(m, n) + 1) // 2 + min(m, n)

# One-electron bounds. Problems 0 to 3 are crude and have one centre, and problem 4 is the main one.
def Zn(A: Nat) -> Real:
    return real(3) if A == 0 else real(2)
def cdist(A: Nat, B: Nat) -> Real:
    return sum((cen(A, k) - cen(B, k)) ** 2 for k in range(3))
def ovl(m: Nat, n: Nat) -> Real:
    return gv1(0, m, 3, n)
def oT(m: Nat, n: Nat) -> Real:
    return -0.5 * sum(gv1(0, m, c, n) for c in range(3))
def Enuc(n: Nat) -> Real:
    return sum(Zn(A) * Zn(B) / sqrt(cdist(A, B)) for A in range(n) for B in range(A))

# Trial states: 116 Gaussians, contracted to 56 functions, then 56 orbitals, then sums of determinants.
def u_u(r: Nat) -> Nat: ...
def u_v(r: Nat) -> Nat: ...
def u_n(S: Nat, i: Nat) -> Nat: ...
def u_i(S: Nat, i: Nat, t: Nat) -> Nat: ...
def u_c(S: Nat, i: Nat, t: Nat) -> Real: ...
def u_C(S: Nat, a: Nat, i: Nat) -> Real: ...
def u_N(S: Nat) -> Nat: ...
def u_D(S: Nat) -> Nat: ...
def u_x(S: Nat, I: Nat, e: Nat) -> Nat: ...
def u_o(S: Nat, d: Nat, i: Nat) -> Nat: ...
def u_w(S: Nat, d: Nat) -> Real: ...
def u_P(S: Nat, n: Nat, i: Nat) -> Nat: ...
def Ub(S: Nat) -> Real: ...
def Utop(q: Nat, r: Nat) -> Nat:
    return a_l(q) + a_l(r) - 2
@table(2, 56, 40)
def Uct(S: Nat, i: Nat, t: Nat) -> Real:
    return u_c(S, i, t)
@table(2, 116, 116)
def Uh0(w: Nat, m: Nat, n: Nat) -> Real:
    return ovl(sz(8) + m, sz(8) + n) if w == 0 else oT(sz(8) + m, sz(8) + n) - sum(Zn(B) * ev1(0, B, sz(8) + m, 3, sz(8) + n, 3) for B in range(4))
@table(2, 2, 56, 56)
def Uh1(w: Nat, S: Nat, i: Nat, j: Nat) -> Real:
    return sum(Uct(S, i, t) * Uh0(w, u_i(S, i, t) % 116, u_i(S, j, u) % 116) * Uct(S, j, u) for t in range(u_n(S, i)) for u in range(u_n(S, j)))
@table(2, 56, 56)
def USC(S: Nat, i: Nat, p: Nat) -> Real:
    return sum(Uh1(0, S, p, q) * u_C(S, i, q) for q in range(56))
@table(2, 56, 56)
def UW(S: Nat, i: Nat, j: Nat) -> Real:
    return sum(u_C(S, j, p) * USC(S, i, p) for p in range(56)) - sum(UW(S, k, j) * UW(S, k, i) / UW(S, k, k) for k in range(i)) if i <= j else 0
@table(2, 56, 56)
def UU(S: Nat, i: Nat, p: Nat) -> Real:
    return (u_C(S, i, p) - sum(UW(S, k, i) / sqrt(UW(S, k, k)) * UU(S, k, p) for k in range(i))) / sqrt(UW(S, i, i))
@table(2, 56, 56)
def Uh(S: Nat, a: Nat, b: Nat) -> Real:
    return sum(UU(S, a, i) * Uh1(1, S, i, j) * UU(S, b, j) for i in range(56) for j in range(56))
def Usp(S: Nat, i: Nat) -> Nat:
    return 0 if i < 4 + S else 1
@table(max(u_D(0), u_D(1)), 2)
def Uw(d: Nat, S: Nat) -> Real:
    k = sum(1 if u_x(S, I, e) == d else 0 for I in range(u_N(S)) for e in range(8))
    return k * u_w(S, d)
@table(max(u_D(0), u_D(1)), 2, 2, 56)
def Uout(e: Nat, S: Nat, s: Nat, a: Nat) -> Nat:
    return 1 if sum(0 if Usp(S, i) != s or u_o(S, e, i) != a else 1 for i in range(7)) == 0 else 0
def Um(S: Nat, d: Nat, e: Nat, n: Nat, i: Nat) -> Nat:
    return 0 if u_o(S, d, i) == u_o(S, e, u_P(S, n, i)) else 1
def Ulb(S: Nat, d: Nat, e: Nat, n: Nat, k: Nat) -> Nat:
    return sum(Um(S, d, e, n, i) if i < k else Uout(e, S, Usp(S, i), u_o(S, d, i)) for i in range(7))
@table(240, 2)
def Usg(n: Nat, S: Nat) -> Real:
    return prod(real(1) if u_P(S, n, i) < u_P(S, n, j) else real(-1) for j in range(7) for i in range(j))
# The same again, with inner tables, so that their memory is freed.
def UMax(zero: Nat) -> Real:
    @table(sz(15), sz(15))
    def UBtx(q: Nat, r: Nat) -> Real:
        return boys(Utop(q, r), qrho(q, r) * qdist(q, r)) if r <= q else 0
    @table(sz(16))
    def UFtx(n: Nat) -> Real:
        q = d_a(n + sz(17))
        r = d_b(n + sz(17))
        return sqrt(pi / (qex(q) + qex(r))) ** 3 * FCtop(qrho(q, r), qdist(q, r), d_i(n + sz(17)), Utop(q, r), UBtx(q, r))
    def UFmx(q: Nat, r: Nat, i: Nat, n: Nat) -> Real:
        return UFtx(n) if qok(n + sz(17), q, r, i) == 1 and q_k(q) == 1 and r <= q and i <= Utop(q, r) else F2d(q, r, i)
    @table(3, sz(18))
    def UGtx(k: Nat, n: Nat) -> Real:
        return G2d(d_a(n + sz(19)), d_b(n + sz(19)), k, d_i(n + sz(19)))
    def UGmx(a: Nat, b: Nat, k: Nat, i: Nat, n: Nat) -> Real:
        return UGtx(k, n) if qok(n + sz(19), a, b, i) == 1 else G2d(a, b, k, i)
    def UHdx(a: Nat, b: Nat, v: Nat) -> Real:
        n = qpos(a, b) - sz(19)
        f = qpos(a_q(a), a_q(b)) - sz(17) + v
        return sum(UGmx(a, b, 2, k, n + k) * UFmx(a_q(a), a_q(b), v + k, f + k) for k in range(a_l(a) + a_l(b) - 1))
    @table(sz(18))
    def UHtx(n: Nat) -> Real:
        return UHdx(a_c(d_a(n + sz(19))), a_c(d_b(n + sz(19))), d_i(n + sz(19)))
    def UHmx(a: Nat, b: Nat, v: Nat, n: Nat) -> Real:
        return UHtx(n) if a_c(d_a(n + sz(19))) == a and a_c(d_b(n + sz(19))) == b and d_i(n + sz(19)) == v else H2d(a, b, v)
    def Uerix(r: Nat, s: Nat) -> Real:
        x = qpos(r_a(r, 0), r_a(s, 0)) - sz(19)
        y = qpos(r_a(r, 1), r_a(s, 1)) - sz(19)
        z = qpos(a_c(r_a(r, 2)), a_c(r_a(s, 2))) - sz(19)
        return sum(UGmx(r_a(r, 0), r_a(s, 0), 0, i, x + i) * sum(UGmx(r_a(r, 1), r_a(s, 1), 1, j, y + j) * UHmx(r_a(r, 2), r_a(s, 2), i + j, z + i + j)
            for j in range(a_l(r_a(r, 1)) + a_l(r_a(s, 1)) - 1)) for i in range(a_l(r_a(r, 0)) + a_l(r_a(s, 0)) - 1))
    def Uerx(r: Nat, s: Nat) -> Real:
        return Uerix(r, s) if a_q(r_a(s, 2)) <= a_q(r_a(r, 2)) else Uerix(s, r)
    @table(3393, 6787)
    def UEtx(u: Nat, v: Nat) -> Real:
        return Uerx(210276 + u, 210276 + v) if v <= u else Uerx(210276 + (6785 - u), 210276 + (6786 - v))
    def UElx(r: Nat, s: Nat) -> Real:
        return UEtx(r, s) if r < 3393 else UEtx(6785 - r, 6786 - s)
    @table(6786, 2, 1596)
    def UE1x(r: Nat, S: Nat, x: Nat) -> Real:
        return sum(Uct(S, u_u(x), t) * sum(Uct(S, u_v(x), u) * UElx(max(r, tri(u_i(S, u_u(x), t) % 116, u_i(S, u_v(x), u) % 116)), min(r, tri(u_i(S, u_u(x), t) % 116, u_i(S, u_v(x), u) % 116)))
            for u in range(u_n(S, u_v(x)))) for t in range(u_n(S, u_u(x))))
    @table(1596, 2, 1596)
    def UE2x(x: Nat, S: Nat, y: Nat) -> Real:
        return sum(Uct(S, u_u(y), t) * sum(Uct(S, u_v(y), u) * UE1x(tri(u_i(S, u_u(y), t) % 116, u_i(S, u_v(y), u) % 116), S, x)
            for u in range(u_n(S, u_v(y)))) for t in range(u_n(S, u_u(y)))) if y <= x else 0
    @table(1596, 2, 56, 56)
    def UE3x(x: Nat, S: Nat, a: Nat, i: Nat) -> Real:
        return sum(UU(S, a, j) * UE2x(max(x, tri(j, i)), S, min(x, tri(j, i))) for j in range(56))
    @table(1596, 2, 1596)
    def UE4x(x: Nat, S: Nat, z: Nat) -> Real:
        return sum(UU(S, u_v(z), i) * UE3x(x, S, u_u(z), i) for i in range(56))
    @table(1596, 2, 56, 56)
    def UE5x(z: Nat, S: Nat, a: Nat, i: Nat) -> Real:
        return sum(UU(S, a, j) * UE4x(tri(j, i), S, z) for j in range(56)) if u_u(z) <= a else 0
    @table(1596, 2, 1596)
    def UE6x(z: Nat, S: Nat, w: Nat) -> Real:
        return sum(UU(S, u_v(w), i) * UE5x(z, S, u_u(w), i) for i in range(56)) if u_u(z) <= u_u(w) else 0
    def Ugx(S: Nat, z: Nat, w: Nat) -> Real:
        return UE6x(z, S, w) if u_u(z) <= u_u(w) else UE6x(w, S, z)
    def Uelx(S: Nat, d: Nat, e: Nat, n: Nat, t: Nat) -> Real:
        return (Enuc(4) - Ub(S) if t == 0 else 0) + sum(0 if Um(S, d, e, n, i) + 1 < t else (Uh(S, u_o(S, d, i), u_o(S, e, u_P(S, n, i))) if t == Um(S, d, e, n, i) else 0)
            + sum(0 if j == i else Ugx(S, tri(u_o(S, d, i), u_o(S, e, u_P(S, n, i))), tri(u_o(S, d, j), u_o(S, e, u_P(S, n, j)))) if t == Um(S, d, e, n, i) + Um(S, d, e, n, j) else 0 for j in range(7)) / 2 for i in range(7))
    def UHx(S: Nat, d: Nat, e: Nat) -> Real:
        return sum(0 if 2 < Ulb(S, d, e, n * 12, 2) else sum(0 if 2 < Ulb(S, d, e, n * 12 + m, 7) else Usg(n * 12 + m, S) * Uelx(S, d, e, n * 12 + m, Ulb(S, d, e, n * 12 + m, 7)) for m in range(12)) for n in range(12 + 8 * S))
    @table(max(u_D(0), u_D(1)), 2)
    def Urowx(e: Nat, S: Nat) -> Real:
        return Uw(e, S) * (2 * sum(0 if 2 < Ulb(S, d, e, 0, 0) else Uw(d, S) * UHx(S, d, e) for d in range(e)) + Uw(e, S) * UHx(S, e, e)) if e < u_D(S) else 0
    return max(show(sum(Urowx(e, 0) for e in range(u_D(0)))), show(sum(Urowx(e, 1) for e in range(u_D(1)))))
UAll = UMax(0)

# hermiteCoulomb 0, one value at a time. Tables that share boys among values are much faster.
def qm_hermite_coulomb(p: Real, t: Nat, u: Nat, v: Nat, x: Real, y: Real, z: Real) -> Real:
    s = p * (x ** 2 + y ** 2 + z ** 2)
    e = exp(-s)
    top = boys(t + u + v, s)
    @table(t + u + v + 1)
    def F(n: Nat) -> Real:
        return (-2 * p) ** n * qm_boys_down(n, t + u + v - n, s, e, top)
    return sum(qm_gauss_coefficient(t, i, x) * sum(qm_gauss_coefficient(u, j, y) * sum(
        qm_gauss_coefficient(v, k, z) * F(i + j + k) for k in range(v + 1))
        for j in range(u + 1)) for i in range(t + 1))

def qm_overlap(a: Real, A: Real, i: Nat, b: Real, B: Real, j: Nat) -> Real:
    return qm_product(a, A, i, b, B, j, 0) * sqrt(pi / (a + b))

# The overlap of the derivatives.
def qm_slopes(a: Real, A: Real, i: Nat, b: Real, B: Real, j: Nat) -> Real:
    def S(m: Nat) -> Real:
        return j * qm_overlap(a, A, m, b, B, j - 1) - 2 * b * qm_overlap(a, A, m, b, B, j + 1)
    return i * S(i - 1) - 2 * a * S(i + 1)

# The integral of a product of three.
def qm_triple(a: Real, A: Real, i: Nat, b: Real, B: Real, j: Nat, c: Real, C: Real, k: Nat) -> Real:
    p = a + b + c
    P = (a * A + b * B + c * C) / p
    K = exp(-(a * b * (A - B) ** 2 + a * c * (A - C) ** 2 + b * c * (B - C) ** 2) / p)
    return K * sqrt(pi / p) * sum(choose(k, n) * (B - C) ** (k - n)
        * qm_expansion(i, j + n, 0, 1 / (2 * p), P - A, P - B) for n in range(k + 1))
@table(sz(6))
def H2t(n: Nat) -> Real:
    return H2d(a_c(d_a(n + sz(4))), a_c(d_b(n + sz(4))), d_i(n + sz(4)))
def H2m(a: Nat, b: Nat, v: Nat, n: Nat) -> Real:
    return H2t(n) if a_c(d_a(n + sz(4))) == a and a_c(d_b(n + sz(4))) == b and d_i(n + sz(4)) == v else H2d(a, b, v)
def r_u(r: Nat) -> Nat: ...
def r_v(r: Nat) -> Nat: ...
def r_k(r: Nat) -> Nat:
    return q_k(a_q(r_a(r, 2)))
assert all(q_s(a_q(r_a(r, k))) == psh(r_u(r)) and q_t(a_q(r_a(r, k))) == psh(r_v(r)) and a_i(r_a(r, k)) == pl(r_u(r), k)
    and a_j(r_a(r, k)) == pl(r_v(r), k) for r in range(sz(7)) for k in range(3))
def eri(r: Nat, s: Nat) -> Real:
    x = qpos(r_a(r, 0), r_a(s, 0)) - sz(4)
    y = qpos(r_a(r, 1), r_a(s, 1)) - sz(4)
    z = qpos(a_c(r_a(r, 2)), a_c(r_a(s, 2))) - sz(4)
    return sum(G2m(r_a(r, 0), r_a(s, 0), 0, i, x + i) * sum(G2m(r_a(r, 1), r_a(s, 1), 1, j, y + j) * H2m(r_a(r, 2), r_a(s, 2), i + j, z + i + j)
        for j in range(a_l(r_a(r, 1)) + a_l(r_a(s, 1)) - 1)) for i in range(a_l(r_a(r, 0)) + a_l(r_a(s, 0)) - 1))
# The pair r is that of the functions m and n, with kernel w.
def rok(r: Nat, w: Nat, m: Nat, n: Nat) -> Nat:
    return 1 if r < sz(7) and r_k(r) == w and ((r_u(r) == m and r_v(r) == n) or (r_u(r) == n and r_v(r) == m)) else 0
def onc(P: Nat) -> Nat:
    return 4 if P == 4 else 1
def oat(P: Nat, B: Nat) -> Nat:
    return B if P == 4 else P
def oN(P: Nat) -> Nat:
    return 2064 if P == 4 else 612
@table(5, 4)
def oZ(P: Nat, B: Nat) -> Real:
    return Zn(B) if P == 4 else 11.25
@table(5, 4)
def oq(P: Nat, B: Nat) -> Real:
    return 0.77 * Zn(B) / 9 if P == 4 else 0.77
@table(5, 4)
def ob(P: Nat, B: Nat) -> Real:
    return 20 / Zn(B) if P == 4 else 1 / 1.8
@table(5)
def oe(P: Nat) -> Real:
    return 0.49 if P == 4 else 0.42
@table(5)
def od(P: Nat) -> Real:
    return real(25) if P == 4 else 1 / 0.03
def osg(P: Nat) -> Real:
    return real(1) if P == 4 else -1
def o_m(P: Nat, j: Nat) -> Nat: ...
def opm(P: Nat, j: Nat) -> Nat:
    return j if P == 4 or j < 272 else o_m(P, j)
def own(P: Nat, j: Nat) -> Nat:
    return (shc(psh(j)) if shc(psh(j)) < 4 else 1) if P == 4 else 0
@table(5, 4, 4)
def oww(P: Nat, B: Nat, C: Nat) -> Real:
    return (real(1) if C == B else real(2)) * oq(P, B) * oq(P, C) * exp(-0.001 * cdist(oat(P, B), oat(P, C)))
def ev3(w: Nat, B: Nat, m: Nat, c: Nat, n: Nat, e: Nat) -> Real:
    @table(0 if c == 3 else evn(m, c, n, e, c))
    def Ec(u: Nat) -> Real:
        return E3(psh(m), psh(n), c, pl(m, c), c, pl(n, c), e, u)
    @table(0 if e == 3 or e == c else evn(m, c, n, e, e))
    def Ee(u: Nat) -> Real:
        return E3(psh(m), psh(n), e, pl(m, e), c, pl(n, e), e, u)
    @table(3)
    def Ex(k: Nat) -> Real:
        return pmid(psh(m), psh(n), k) - cen(B, k)
    def Ek(k: Nat, u: Nat) -> Real:
        return Ec(u) if k == c else Ee(u) if k == e else E1(psh(m), psh(n), k, pl(m, k), pl(n, k), u)
    def Gk(k: Nat, i: Nat) -> Real:
        return Ek(k, 0) if i == 0 else sum(Ek(k, i + d) * hco(i, d, Ex(k)) for d in range(min(i + 1, evn(m, c, n, e, k) - i)))
    @table(evn(m, c, n, e, 1))
    def Gy(j: Nat) -> Real:
        return Gk(1, j)
    @table(evn(m, c, n, e, 2))
    def Gz(j: Nat) -> Real:
        return Gk(2, j)
    @table(evn(m, c, n, e, 0) + evn(m, c, n, e, 1) + evn(m, c, n, e, 2) - 2)
    def Fz(v: Nat) -> Real:
        return FCm(psh(m), psh(n), B, v) if w == 0 else FRm(psh(m), psh(n), B, v)
    @table(evn(m, c, n, e, 0) + evn(m, c, n, e, 1) - 1)
    def Hz(v: Nat) -> Real:
        return sum(Gz(k) * Fz(v + k) for k in range(evn(m, c, n, e, 2)))
    return sum(Gk(0, i) * sum(Gy(j) * Hz(i + j) for j in range(evn(m, c, n, e, 1))) for i in range(evn(m, c, n, e, 0)))
def ev2(w: Nat, B: Nat, m: Nat, c: Nat, n: Nat, e: Nat) -> Real:
    return 0 if shc(psh(m)) == B and shc(psh(n)) == B and ((pl(m, 0) + pl(n, 0)) % 2 == 1 or (pl(m, 1) + pl(n, 1)) % 2 == 1 or (pl(m, 2) + pl(n, 2)) % 2 == 1) else ev3(w, B, m, c, n, e)
def oTr(B: Nat, m: Nat, n: Nat, e: Nat) -> Real:
    return -0.5 * sum(ev2(1, B, m, c, n, e) for c in range(3))
def oTrT(B: Nat, m: Nat, n: Nat) -> Real:
    return -0.5 * sum(oTr(B, m, n, e) for e in range(3))
def oW1(P: Nat, m: Nat, n: Nat) -> Real:
    return sum(oq(P, B) * gv1(1 + oat(P, B), m, 3, n) for B in range(onc(P)))
def oW2(P: Nat, m: Nat, n: Nat) -> Real:
    return sum(oww(P, B, C) * gv1(5 + tri(oat(P, B), oat(P, C)), m, 3, n) for B in range(onc(P)) for C in range(B + 1))
def oXX(P: Nat, m: Nat, n: Nat, o: Nat, p: Nat) -> Real:
    return (sum(oZ(P, B) * (osg(P) + oZ(P, B) * ob(P, B)) * ev2(0, oat(P, B), m, 3, n, 3) for B in range(onc(P)))
        + (ob(P, o) * oTrT(oat(P, o), m, n) if o == p else 0) + od(P) * oW2(P, m, n)
        - (osg(P) + oZ(P, o) * ob(P, o) + oZ(P, p) * ob(P, p)) * oT(m, n) - osg(P) * (oW1(P, m, n) + oe(P) * ovl(m, n)))
def Od(P: Nat, i: Nat, j: Nat, a: Nat) -> Real:
    m = opm(P, i)
    n = opm(P, j)
    return (ovl(m, n) if a == 0 else oW1(P, m, n) if a == 1 else oXX(P, m, n, own(P, i), own(P, j)) if a == 2 else
        ob(P, own(P, i)) * oTr(oat(P, own(P, i)), m, n, 3) if a == 3 else
        ob(P, own(P, j)) * oTr(oat(P, own(P, j)), n, m, 3) if a == 4 else ob(P, a - 5) * ev2(1, oat(P, a - 5), m, 3, n, 3))
def Of(P: Nat, u: Nat, v: Nat, a: Nat) -> Real:
    return Od(P, u, v, a) if v <= u else Od(P, oN(P) - 1 - u, oN(P) - v, a)
@table(1032, 2065, 9)
def Ot4(u: Nat, v: Nat, a: Nat) -> Real:
    return Of(4, u, v, a)
@table(306, 4, 613, 6)
def Otc(u: Nat, P: Nat, v: Nat, a: Nat) -> Real:
    return Of(P, u, v, a)
def Ot(P: Nat, u: Nat, v: Nat, a: Nat) -> Real:
    return Ot4(u, v, a) if P == 4 else Otc(u, P, v, a)
def Ol(P: Nat, i: Nat, j: Nat, a: Nat) -> Real:
    return Ot(P, i, j, a) if 2 * i < oN(P) else Ot(P, oN(P) - 1 - i, oN(P) - j, a) if i < oN(P) else Od(P, i, j, a)
def Om(P: Nat, i: Nat, j: Nat, a: Nat) -> Real:
    return Ol(P, i, j, a) if j <= i else Ol(P, j, i, 4 if a == 3 else 3 if a == 4 else a)
def o_e(P: Nat, k: Nat) -> Nat: ...
def o_n(P: Nat, k: Nat) -> Nat: ...
def o_i(e: Nat) -> Nat: ...
def o_c(a: Nat, e: Nat) -> Real: ...
def twn(k: Nat) -> Real: ...
def oidx(P: Nat, k: Nat, t: Nat) -> Nat:
    return k + 728 if t == 0 and 272 <= k else o_i(o_e(P, k) + t)
def otw(k: Nat, t: Nat) -> Real:
    return twn(k - 272) if t == 0 and 272 <= k else 0
def oX(P: Nat, k: Nat, t: Nat) -> Real:
    return o_c(4, o_e(P, k) + t)
def oA(P: Nat, k: Nat, t: Nat, B: Nat) -> Real:
    return o_c(B, o_e(P, k) + t)
def oA0(P: Nat, k: Nat, t: Nat) -> Real:
    return o_c(5, o_e(P, k) + t) if oidx(P, k, t) < 272 else oe(P) * oX(P, k, t) - sum(oA(P, k, t, B) for B in range(onc(P))) - otw(k, t)
def ocd(P: Nat, k: Nat, t: Nat, a: Nat) -> Real:
    return oA0(P, k, t) if a == 0 else od(P) * oA0(P, k, t) if a == 1 else -sum(oZ(P, B) * ob(P, B) * oA(P, k, t, B) for B in range(onc(P)))
@table(752, 3, 1000)
def oc4(k: Nat, a: Nat, t: Nat) -> Real:
    return ocd(4, k, t, a)
@table(140, 4, 3, 400)
def occ(k: Nat, P: Nat, a: Nat, t: Nat) -> Real:
    return ocd(P, k, t, a)
def oc(P: Nat, k: Nat, t: Nat, a: Nat) -> Real:
    return oc4(k, a, t) if P == 4 else occ(k, P, a, t)
def oterm(P: Nat, j: Nat, l: Nat, t: Nat, a: Nat) -> Real:
    i = oidx(P, l, t)
    return (Om(P, j, i, 2) * oX(P, l, t) + Om(P, j, i, 3) * oA(P, l, t, own(P, j)) + Om(P, j, i, 0) * oc(P, l, t, 2) + Om(P, j, i, 1) * oc(P, l, t, 1) if a == 0
        else Om(P, j, i, 1) * oX(P, l, t) + Om(P, j, i, 0) * oc(P, l, t, 0) if a == 1 else Om(P, j, i, 0) * oX(P, l, t) if a == 2
        else Om(P, j, i, a + 2) * oA(P, l, t, a - 3) + Om(P, j, i, 4) * oX(P, l, t) if own(P, i) + 3 == a else Om(P, j, i, a + 2) * oA(P, l, t, a - 3))
def oleft(P: Nat, k: Nat, t: Nat, a: Nat) -> Real:
    return oX(P, k, t) if a == 0 else oc(P, k, t, a) if a < 3 else oA(P, k, t, a - 3)
def oHd(P: Nat, j: Nat, l: Nat, a: Nat) -> Real:
    return sum(oterm(P, j, l, t, a) for t in range(o_n(P, l) + 1))
def oneed(j: Nat, l: Nat, a: Nat) -> Nat:
    return 1 if 272 <= l or j <= o_n(4, l) or (a == 2 and j < 1480 and 1000 <= j) else 0
@table(2064, 9, 2064)
def Osq(j: Nat, a: Nat, i: Nat) -> Real:
    return Om(4, j, i, a)
def ofast(j: Nat, l: Nat, t: Nat, a: Nat) -> Real:
    i = oidx(4, l, t)
    e = o_e(4, l) + t
    return (Osq(j, 2, i) * o_c(4, e) + Osq(j, 3, i) * o_c(own(4, j), e) + Osq(j, 0, i) * oc4(l, 2, t) + Osq(j, 1, i) * oc4(l, 1, t) if a == 0
        else Osq(j, 1, i) * o_c(4, e) + Osq(j, 0, i) * oc4(l, 0, t) if a == 1 else Osq(j, 0, i) * o_c(4, e) if a == 2
        else Osq(j, a + 2, i) * o_c(a - 3, e) + Osq(j, 4, i) * o_c(4, e) if own(4, i) + 3 == a else Osq(j, a + 2, i) * o_c(a - 3, e))
@table(2064, 7, 752)
def oH5(j: Nat, a: Nat, l: Nat) -> Real:
    return sum(ofast(j, l, t, a) for t in range(o_n(4, l) + 1)) if oneed(j, l, a) == 1 else 0
@table(752, 2064, 7)
def oH4(l: Nat, j: Nat, a: Nat) -> Real:
    return oH5(j, a, l)
@table(612, 4, 4, 140)
def oHc(j: Nat, P: Nat, a: Nat, l: Nat) -> Real:
    return oHd(P, j, l, a)
def oH(P: Nat, j: Nat, l: Nat, a: Nat) -> Real:
    return (oH4(l, j, a) if oneed(j, l, a) == 1 else oHd(P, j, l, a)) if P == 4 else oHc(j, P, a, l)
def oQd(P: Nat, k: Nat, l: Nat) -> Real:
    return sum(oleft(P, k, t, a) * oH(P, oidx(P, k, t), l, a) for t in range(o_n(P, k) + 1) for a in range(onc(P) + 3))
def oQ(P: Nat, k: Nat, l: Nat) -> Real:
    return 2 * oQd(P, l, k) if l < k else oQd(P, l, k) if l == k else 0
assert all(psd(140, lambda k, l: -oQ(P, k, l) - (0.000000001 if k == l else 0)) for P in range(4))
@table(272, 272)
def oYw(l: Nat, m: Nat) -> Real:
    return oH(4, m, l, 2) / ovl(m, m)
assert psd(272, lambda k, l: sum(oH(4, m, k, 2) * oYw(l, m) for m in range(272)) - (0.00000000000000000001 if k == l else 0))
def Mraw(n: Nat) -> Real: ...
def Mr(m: Nat, n: Nat) -> Real:
    return Mraw(tri(m, n))
def twA(k: Nat, m: Nat) -> Real: ...
def twGr(A: Nat, n: Nat) -> Real: ...
def twG(k: Nat, l: Nat) -> Real:
    return twGr(k // 120, tri(k % 120, l % 120)) if k // 120 == l // 120 else 0
@table(752, 168)
def oY(l: Nat, m: Nat) -> Real:
    return oH(4, m, l, 2)
@table(752, 168)
def oMY(l: Nat, m: Nat) -> Real:
    return sum(Mr(m, n) * oY(l, n) for n in range(168)) - (2 * twA(l - 272, m) if 272 <= l else 0)
assert psd(752, lambda k, l: -oQ(4, k, l) - sum(oY(k, m) * oMY(l, m) for m in range(168))
    + (((twG(k - 272, l - 272) if 272 <= l else 0) - 2 * twn(k - 272) * oH(4, k + 728, l, 2)) if 272 <= k else 0))

def er(r: Nat, s: Nat) -> Real:
    return eri(r, s) if a_q(r_a(s, 2)) <= a_q(r_a(r, 2)) else eri(s, r)

# The sum of Gaussians K is at least 1/u, where u = 1/r + 0.008 - 0.11 exp(-0.002 r^2). The mesh is in r^2.
def mesh(i: Nat) -> Real: ...
def mval(c: Real, g: Real, a: Real) -> Real:
    return c * exp(-g * a)
def mslope(c: Real, g: Real, a: Real, h: Real) -> Real:
    return (min(c, 0) * g ** 2 * h - c * g) * exp(-g * a)
def mgood(k: Real, l: Real, u: Real, v: Real, h: Real) -> Nat:
    return 1 if 0 < k and 0 < k + l * h and 1 < k * u and 1 < (k + l * h) * (u + v * h) else 0
def mok(a: Real, b: Real) -> Nat:
    return mgood(sum(mval(Kc(g), abs(Kg(g)), a) for g in range(26)), sum(mslope(Kc(g), abs(Kg(g)), a, b - a) for g in range(26)),
        (3 * b - a) / (2 * b * sqrt(b)) + 0.008 + mval(-0.11, 0.002, a), mslope(-0.11, 0.002, a, b - a) - 1 / (2 * b * sqrt(b)), b - a)
def mpt(i: Nat, j: Nat) -> Real:
    return mesh(i) + (mesh(i + 1) - mesh(i)) * j / 64
def mtail(a: Real) -> Real:
    return sum(Kc(g) if Kg(g) == 0 else mval(min(Kc(g), 0), abs(Kg(g)), a) for g in range(26))
assert mesh(0) == 0
assert all(mok(mpt(i, j), mpt(i, j + 1)) == 1 for i in range(sz(10)) for j in range(64))
assert 0 < mtail(mesh(sz(10))) and 1 < mtail(mesh(sz(10))) * (0.008 + mval(-0.11, 0.002, mesh(sz(10))))
def Cst(n: Nat) -> Real:
    return Enuc(n) - 3.983 - sum(7 * Zn(A) / 9 * (0.11 * exp(-0.002 * cdist(A, B))) * (7 * Zn(B) / 9) for A in range(n) for B in range(n)) / 2

# Pair functions and their integrals with K. S = 0 is the doublet, and S = 1 the quartet.
assert all(rok(tri(m, n), 0, m, n) == 1 for m in range(168) for n in range(168))
assert all(rok(168 * k + m + 14196, 0, k + 1000, m) == 1 for k in range(480) for m in range(168))
assert all(rok(tri(k, l) + 94836, 0, k + 1000, l + 1000) == 1 for k in range(480) for l in range(480))
@table(7098, 14197)
def KEt(u: Nat, v: Nat) -> Real:
    return er(u, v) if v <= u else er(14195 - u, 14196 - v)
def KEl(i: Nat, j: Nat) -> Real:
    return KEt(i, j) if i < 7098 else KEt(14195 - i, 14196 - j) if i < 14196 else er(i, j)
def KEs(r: Nat, s: Nat) -> Real:
    return KEl(r, s) if s <= r else KEl(s, r)
@table(168, 1480)
def So(m: Nat, n: Nat) -> Real:
    return ovl(m, n)
def c_n(S: Nat, j: Nat) -> Nat: ...
def c_i(S: Nat, j: Nat, t: Nat) -> Nat: ...
def c_v(S: Nat, j: Nat, t: Nat) -> Real: ...
def c_r(S: Nat, p: Nat, m: Nat) -> Real: ...
@table(2, 168, 168)
def mC(S: Nat, p: Nat, m: Nat) -> Real:
    return sum(c_v(S, p, t) if c_i(S, p, t) % 168 == m else 0 for t in range(c_n(S, p))) if p < 4 else c_r(S, p, m)
@table(2, 168, 168)
def mSC(S: Nat, i: Nat, p: Nat) -> Real:
    return sum(So(p, q) * mC(S, i, q) for q in range(168))
@table(2, 168, 168)
def mW(S: Nat, i: Nat, j: Nat) -> Real:
    return sum(mC(S, j, p) * mSC(S, i, p) for p in range(168)) - sum(mW(S, k, j) * mW(S, k, i) / mW(S, k, k) for k in range(i)) if i <= j else 0
@table(2, 168, 168)
def mw(S: Nat, k: Nat, i: Nat) -> Real:
    return mW(S, k, i) / sqrt(mW(S, k, k))
@table(2, 168, 168)
def Cm(S: Nat, i: Nat, p: Nat) -> Real:
    return (mC(S, i, p) - sum(mw(S, k, i) * Cm(S, k, p) for k in range(i))) / sqrt(mW(S, i, i))
@table(2, 4, 4)
def mT(S: Nat, i: Nat, p: Nat) -> Real:
    return ((real(1) if i == p else 0) - sum(mw(S, k, i) * mT(S, k, p) for k in range(i))) / sqrt(mW(S, i, i))
assert all(0 < mW(S, i, i) for S in range(2) for i in range(168))
@table(2, 168, 168)
def Ci(S: Nat, p: Nat, m: Nat) -> Real:
    return sum(Cm(S, p, n) * So(n, m) for n in range(168))
@table(2, 168, 168)
def Mh(S: Nat, q: Nat, m: Nat) -> Real:
    return sum(Mr(m, n) * Ci(S, q, n) for n in range(168))
@table(2, 168, 168)
def Mm(S: Nat, p: Nat, q: Nat) -> Real:
    return sum(Ci(S, p, m) * Mh(S, q, m) for m in range(168))
@table(14196, 168, 2, 4)
def B0(r: Nat, n: Nat, S: Nat, j: Nat) -> Real:
    return sum(c_v(S, j, t) * KEs(r, tri(n, c_i(S, j, t) % 168)) for t in range(c_n(S, j)))
@table(168, 168, 2, 2, 4, 4)
def B1(m: Nat, n: Nat, S: Nat, w: Nat, i: Nat, j: Nat) -> Real:
    return sum(c_v(S, i, t) * (B0(tri(m, n), c_i(S, i, t) % 168, S, j) if w == 0 else B0(tri(m, c_i(S, i, t) % 168), n, S, j)) for t in range(c_n(S, i))) if j <= i else 0
@table(168, 2, 2, 4, 4, 168)
def B2(m: Nat, S: Nat, w: Nat, i: Nat, j: Nat, q: Nat) -> Real:
    return sum(Cm(S, q, n) * B1(m, n, S, w, i, j) for n in range(168)) if j <= i else 0
@table(168, 2, 2, 4, 4, 168)
def B3(q: Nat, S: Nat, w: Nat, i: Nat, j: Nat, p: Nat) -> Real:
    return sum(Cm(S, p, m) * B2(m, S, w, i, j, q) for m in range(168)) if j <= i else 0
def B4(S: Nat, w: Nat, p: Nat, q: Nat, i: Nat, j: Nat) -> Real:
    return B3(q, S, w, i, j, p) if j <= i else B3(p, S, w, j, i, q)
def B5(S: Nat, w: Nat, p: Nat, q: Nat, i: Nat, j: Nat) -> Real:
    return sum(mT(S, i, a) * sum(mT(S, j, b) * B4(S, w, p, q, a, b) for b in range(4)) for a in range(4))
def twt(k: Nat) -> Real: ...
@table(480)
def tww(k: Nat) -> Real:
    return twt(k) * twn(k) ** 2
def zod(k: Nat, m: Nat) -> Real:
    return twn(k) * ovl(k + 1000, m) + sum(twA(k, n) * So(n, m) for n in range(168))
@table(480, 168)
def zot(k: Nat, m: Nat) -> Real:
    return zod(k, m)
def zz(k: Nat, l: Nat) -> Real:
    return twt(k) * twt(l) / 4 * (twn(l) * zod(k, l + 1000) + sum(twA(l, m) * zot(k, m) for m in range(168)))
@table(4)
def twg(A: Nat) -> Real:
    return sum(twGr(A, tri(k, l)) * zz(A * 120 + k, A * 120 + l) for k in range(120) for l in range(120))
assert all(0 < twg(A) and psd(120, lambda k, l: twGr(A, tri(k, l))) for A in range(4))
@table(4, 4)
def TT(A: Nat, B: Nat) -> Real:
    return sum(tww(A * 120 + k) * sum(tww(B * 120 + l) * er(tri(A * 120 + k, B * 120 + l) + 94836, tri(A * 120 + k, B * 120 + l) + 94836) for l in range(120)) for k in range(120))
@table(168, 168, 4)
def TKt(m: Nat, n: Nat, A: Nat) -> Real:
    return sum(tww(A * 120 + k) * er(168 * (A * 120 + k) + m + 14196, 168 * (A * 120 + k) + n + 14196) for k in range(120)) if n <= m else 0
def s_o(S: Nat, e: Nat, m: Nat) -> Nat: ...
def s_i(n: Nat) -> Nat: ...
def s_v(n: Nat) -> Real: ...
def s_n(S: Nat, e: Nat, m: Nat) -> Nat:
    return s_o(S, e, m + 1) - s_o(S, e, m)
@table(168, 168, 2, 18)
def KFt(k: Nat, l: Nat, S: Nat, e: Nat) -> Real:
    return sum(s_v(s_o(S, e, m) + t) * KEs(tri(m, k), tri(s_i(s_o(S, e, m) + t) % 168, l)) for m in range(168) for t in range(s_n(S, e, m)))
# The 40 further pair functions: 18 sparse ones, their mirror images, and 4 towers.
def KF(S: Nat, e: Nat, k: Nat, l: Nat) -> Real:
    return KFt(k, l, S, e) if e < 18 else KFt(l, k, S, e - 18) if e < 36 else TKt(k, l, e - 36) if l <= k else TKt(l, k, e - 36)
@table(168, 2, 40, 8)
def KF1(k: Nat, S: Nat, e: Nat, m: Nat) -> Real:
    return sum(Cm(S, m % 4, l) * (KF(S, e, k, l) if m < 4 else KF(S, e, l, k)) for l in range(168))
def KFb(S: Nat, s: Nat, e: Nat) -> Real:
    return sum(Cm(S, s // 8, k) * KF1(k, S, e, s % 8) for k in range(168))
def KFs(S: Nat, e: Nat, f: Nat) -> Real:
    return sum(s_v(s_o(S, e % 18, m) + t) * (KF(S, f, m, s_i(s_o(S, e % 18, m) + t) % 168) if e < 18 else KF(S, f, s_i(s_o(S, e % 18, m) + t) % 168, m))
        for m in range(168) for t in range(s_n(S, e % 18, m)))
def Kbb(S: Nat, s: Nat, t: Nat) -> Real:
    return B5(S, 0, s // 8, t // 8, s % 4, t % 4) if s % 8 // 4 == t % 8 // 4 else B5(S, 1, s // 8, t // 8, t % 4, s % 4)
@table(1384, 1384, 2)
def KGt(x: Nat, y: Nat, S: Nat) -> Real:
    return 0 if y < x else Kbb(S, x, y) if y < 1344 else KFb(S, x, y - 1344) if x < 1344 else KFs(S, x - 1344, y - 1344) if x < 1380 else TT(x - 1380, y - 1380)
@table(2, 1384, 1384)
def KG(S: Nat, x: Nat, y: Nat) -> Real:
    return (KGt(x, y, S) if x <= y else KGt(y, x, S)) + ((2 * twg(x - 1380) if 1380 <= x else 0) if x == y else 0)
@table(480, 2, 168)
def twM(k: Nat, S: Nat, p: Nat) -> Real:
    return sum(twA(k, m) * Ci(S, p, m) for m in range(168))
@table(168, 2, 18, 168)
def Gs1(q: Nat, S: Nat, e: Nat, m: Nat) -> Real:
    return sum(s_v(s_o(S, e, m) + t) * Ci(S, q, s_i(s_o(S, e, m) + t) % 168) for t in range(s_n(S, e, m)))
@table(168, 2, 18, 168)
def Gs2(q: Nat, S: Nat, e: Nat, p: Nat) -> Real:
    return sum(Ci(S, p, m) * Gs1(q, S, e, m) for m in range(168))
@table(168, 168, 2, 40)
def Gm(p: Nat, q: Nat, S: Nat, e: Nat) -> Real:
    return (Gs2(q, S, e, p) if e < 18 else Gs2(p, S, e - 18, q) if e < 36 else
        sum(twt((e - 36) * 120 + k) * twM((e - 36) * 120 + k, S, p) * twM((e - 36) * 120 + k, S, q) for k in range(120)))
def bp1(s: Nat) -> Nat:
    return s // 8 if s % 8 < 4 else s % 4
def bp2(s: Nat) -> Nat:
    return s % 4 if s % 8 < 4 else s // 8

# Configurations C of the 8 core spin orbitals. c = 2C + spin, and d = 4C + 2 spin + spin.
def cbit(C: Nat, i: Nat) -> Nat:
    return C // 2 ** i % 2
@table(256, 8)
def cadd(C: Nat, i: Nat) -> Nat:
    return C if cbit(C, i) == 1 else C + 2 ** i
assert all(cadd(C, i) < 256 and all(cbit(cadd(C, i), k) == (1 if k == i else cbit(C, k)) for k in range(8)) for C in range(256) for i in range(8))
@table(256, 9)
def cpar(C: Nat, n: Nat) -> Real:
    return prod(real(-1) if cbit(C, k) == 1 else 1 for k in range(n))
def csgn(C: Nat, i: Nat) -> Real:
    return 0 if cbit(C, i) == 1 else cpar(C, i)
@table(256, 2)
def cpop(C: Nat, s: Nat) -> Nat:
    return sum(1 if cbit(C, i) == 1 and i // 4 == s else 0 for i in range(8))
def live(S: Nat, C: Nat, n: Nat, b: Nat) -> Nat:
    return 1 if cpop(C, 0) + n <= 4 + S + b and cpop(C, 1) + b + S <= 3 else 0
def ys(c: Nat, j: Nat) -> Real:
    return csgn(c // 2, j + 4 * (c % 2))
def yu(c: Nat, j: Nat) -> Nat:
    return cadd(c // 2, j + 4 * (c % 2))
def xi(d: Nat, m: Nat) -> Nat:
    return m + 4 * (d % 2) if m < 4 else m - 4 + 4 * (d // 2 % 2)
def xs(d: Nat, m: Nat) -> Real:
    return csgn(d // 4, xi(d, m)) if m < 4 else -csgn(d // 4, xi(d, m))
def xc(d: Nat, m: Nat) -> Nat:
    return cadd(d // 4, xi(d, m)) * 2 + (d // 2 % 2 if m < 4 else d % 2)
@table(1024, 16)
def zs(d: Nat, a: Nat) -> Real:
    return xs(d, a % 4) * ys(xc(d, a % 4), a // 4)
def zu(d: Nat, a: Nat) -> Nat:
    return yu(xc(d, a % 4), a // 4)
def src(z: Nat, a: Nat) -> Nat:
    return 32 + a if z == 2 else a // 4 * 8 + a % 4
def mir(z: Nat, a: Nat) -> Nat:
    return a // 8 * 8 + (a + 4) % 8 if z == 2 else a % 4 * 4 + a // 4
assert all(cbit(C, n) == 0 for n in range(8) for C in range(2 ** n))
assert all(zs(d, a) == 0 or zs(d, a) * zs(d, a) == 1 for d in range(1024) for a in range(16))
def label(S: Nat, C: Nat, n: Nat, b: Nat) -> Nat:
    return (4 + S + b - (cpop(C, 0) + n)) * 8 + (3 - (cpop(C, 1) + b + S)) if live(S, C, n, b) == 1 else 64

# Multipliers. A configuration has a class g, which has a parent k, which has a type t, which has a set z of dressed pairs.
def cls(S: Nat, C: Nat) -> Nat: ...
def g_p(g: Nat) -> Nat: ...
def g_u(g: Nat, a: Nat) -> Nat: ...
def g_A(g: Nat, P: Nat, i: Nat) -> Real: ...
def g_o(g: Nat) -> Nat: ...
def g_M(n: Nat) -> Real: ...
def k_t(k: Nat) -> Nat: ...
def k_n(k: Nat) -> Nat: ...
def k_g(k: Nat) -> Real: ...
def k_m(k: Nat) -> Real: ...
def k_G(k: Nat, n: Nat) -> Real: ...
def k_u(k: Nat, b: Nat) -> Nat: ...
def k_w(k: Nat, b: Nat) -> Real: ...
def k_k(k: Nat, l: Nat, b: Nat) -> Real: ...
def t_z(t: Nat) -> Nat: ...
def t_n(t: Nat) -> Nat: ...
def t_o(t: Nat) -> Nat: ...
def t_L(n: Nat) -> Real: ...
def Ld(z: Nat, a: Nat, x: Nat) -> Real: ...
def Nd(z: Nat, a: Nat, P: Nat, Q: Nat) -> Real: ...
def zS(z: Nat) -> Nat:
    return min(z, 1)
def k_z(k: Nat) -> Nat:
    return t_z(k_t(k))
def kof(S: Nat, C: Nat) -> Nat:
    return g_p(cls(S, C))
@table(1384, 3, 16)
def KL(x: Nat, z: Nat, a: Nat) -> Real:
    return sum(KG(zS(z), x, y) * Ld(z, a, y) for y in range(1384))
@table(3, 16, 16)
def LKL(z: Nat, a: Nat, b: Nat) -> Real:
    return sum(Ld(z, a, x) * KL(x, z, b) for x in range(1384))
def Fm(z: Nat, a: Nat, p: Nat, q: Nat) -> Real:
    return sum(Ld(z, a, 1344 + e) * Gm(p, q, zS(z), e) for e in range(40))
@table(3, 16, 164, 164)
def Fv(z: Nat, a: Nat, Q: Nat, P: Nat) -> Real:
    return Fm(z, a, 4 + P, 4 + Q) / 2 + (Nd(z, a, P, Q) - Nd(z, mir(z, a), Q, P))
def Lv(t: Nat, x: Nat, s: Nat) -> Real:
    return t_L(t_o(t) + tri(x, s))
@table(sz(14), sz(13), sz(14))
def KLv(r: Nat, t: Nat, x: Nat) -> Real:
    return sum(KG(zS(t_z(t)), x, y) * Lv(t, y, r) for y in range(t_n(t))) if r < t_n(t) and x < t_n(t) else 0
@table(sz(14), sz(13), sz(14))
def Wvt(r: Nat, t: Nat, s: Nat) -> Real:
    return Lv(t, s, r) - sum(Lv(t, x, s) * KLv(r, t, x) for x in range(t_n(t))) / 2 if r < t_n(t) and s <= r else 0
def Wv(t: Nat, s: Nat, r: Nat) -> Real:
    return Wvt(r, t, s) if s <= r else Wvt(s, t, r)
@table(1344, sz(13), 16)
def Wz(s: Nat, t: Nat, a: Nat) -> Real:
    return (Ld(t_z(t), a, s) + (Fm(t_z(t), a, bp1(s), bp2(s)) if s % 8 < 4 or 4 <= s // 8 else 0)
        - (sum(Lv(t, x, s) * KL(x, t_z(t), a) for x in range(t_n(t))) if s < t_n(t) else 0)
        - sum(LKL(t_z(t), a, b) / 2 if src(t_z(t), b) == s else 0 for b in range(16)))
@table(sz(12), 164, 164)
def Ga(k: Nat, P: Nat, Q: Nat) -> Real:
    return k_G(k, tri(P, Q))
def GFd(k: Nat, b: Nat, Q: Nat, P: Nat) -> Real:
    return sum(Ga(k, P, R) * Fv(k_z(k), b, Q, R) for R in range(164))
@table(sz(12), 16, 164, 164)
def GFt(k: Nat, b: Nat, Q: Nat, P: Nat) -> Real:
    return GFd(k, b, Q, P) if 0 < k_u(k, b) else 0
def GF(k: Nat, b: Nat, Q: Nat, P: Nat) -> Real:
    return GFt(k, b, Q, P) if 0 < k_u(k, b) else GFd(k, b, Q, P)
def FGF(k: Nat, a: Nat, b: Nat, Q: Nat, R: Nat) -> Real:
    return sum(Fv(k_z(k), a, Q, P) * GF(k, b, R, P) for P in range(164))
def Fed(k: Nat, a: Nat, b: Nat) -> Real:
    return sum(FGF(k, a, b, Q, Q) for Q in range(164))
@table(sz(12), 16, 16)
def Fet(k: Nat, a: Nat, b: Nat) -> Real:
    return Fed(k, a, b) if 0 < k_u(k, a) * k_u(k, b) else 0
def Fe(k: Nat, a: Nat, b: Nat) -> Real:
    return Fet(k, a, b) if 0 < k_u(k, a) * k_u(k, b) else Fed(k, a, b)
@table(sz(12), 16, 164, 164)
def Rbt(k: Nat, b: Nat, Q: Nat, R: Nat) -> Real:
    return FGF(k, b, b, Q, R) if 1 < k_u(k, b) and R <= Q else 0
def Rb(k: Nat, b: Nat, Q: Nat, R: Nat) -> Real:
    return Rbt(k, b, Q, R) if 1 < k_u(k, b) and R <= Q else FGF(k, b, b, Q, R)
@table(sz(12), 164, 164)
def Rkt(k: Nat, Q: Nat, R: Nat) -> Real:
    return sum(0 if k_k(k, l, b) == 0 else k_k(k, l, b) * Rb(l, b, Q, R) for l in range(sz(12)) for b in range(16)) if R <= Q else 0
def Rk(k: Nat, Q: Nat, R: Nat) -> Real:
    return Rkt(k, Q, R) if R <= Q else Rkt(k, R, Q)
def Mg(g: Nat, p: Nat, q: Nat) -> Real:
    return g_M(g_o(g) + tri(p, q)) if p < k_n(g_p(g)) and q < k_n(g_p(g)) else 0
def cM(g: Nat, k: Nat, p: Nat, q: Nat) -> Real:
    return Mm(zS(k_z(k)), p, q) + ((k_g(k) if k_n(k) <= p else 0) if p == q else 0) - (Rk(k, p - 4, q - 4) if 4 <= p and 4 <= q else 0) - Mg(g, p, q)
def cA(g: Nat, P: Nat, q: Nat) -> Real:
    return 2 * g_A(g, P, q) if q < 4 else real(2) if q == 4 + P else 0
assert all(psd(164, lambda P, Q: Ga(k, P, Q)) and 0 < k_m(k) and 6 <= k_n(k) and t_n(k_t(k)) <= 1344 and all(0 < k_w(k, b) for b in range(16)) for k in range(sz(12)))
assert all(psd(332, lambda p, q: (cM(g, g_p(g), p, q) if q < 168 else 0) if p < 168 else cA(g, p - 168, q) if q < 168 else Ga(g_p(g), p - 168, q - 168)) for g in range(sz(11)))
assert all(cls(S, C) < sz(11) and kof(S, C) < sz(12) and zS(k_z(kof(S, C))) == S and (k_z(kof(S, C)) != 2 or 5 <= cpop(C, 0) + cpop(C, 1)) for S in range(2) for C in range(256))
assert all(g_u(cls(S, d // 4), a) == 1 or live(S, d // 4, 2, d // 2 % 2 + d % 2) != 1 or xs(d, src(k_z(kof(S, d // 4)), a) % 8) == 0
    or (k_z(kof(S, d // 4)) != 2 and zs(d, a) == 0) for S in range(2) for d in range(1024) for a in range(16))
@table(sz(11), 16, 1344)
def Wd(g: Nat, a: Nat, s: Nat) -> Real:
    return (Wz(s, k_t(g_p(g)), a) - sum((Fe(g_p(g), a, b) if g_u(g, b) == 1 else 0) if src(k_z(g_p(g)), b) == s else 0 for b in range(16))
        - (2 * sum(g_A(g, P, s % 8 - 4) * Fv(k_z(g_p(g)), a, s // 8 - 4, P) for P in range(164)) if 4 <= s // 8 and 4 <= s % 8 else 0)) if g_u(g, a) == 1 else 0
def omg(S: Nat, d: Nat, a: Nat, t: Nat, b: Nat) -> Real:
    return (k_w(kof(S, d // 4), a) / k_w(kof(S, d // 4), b) if (d % 2 != t or a != b) and live(S, d // 4, 3, d // 2 % 2 + d % 2 + t) == 1
        and zs(d, a) != 0 and zs(d // 2 * 2 + t, b) != 0 else 0)

# The final matrices. Sums over the fibres of the maps fkey(z) use lists.
def f_o(z: Nat, k: Nat) -> Nat: ...
def f_l(n: Nat) -> Nat: ...
def f_p(z: Nat, v: Nat) -> Nat: ...
def Gr(S: Nat, n: Nat) -> Real: ...
def Lb(S: Nat) -> Real: ...
def flen(z: Nat, k: Nat) -> Nat:
    return f_o(z, k + 1) - f_o(z, k)
def flst(z: Nat, k: Nat, t: Nat) -> Nat:
    return f_l(f_o(z, k) + t)
def fN(z: Nat) -> Nat:
    return 65536 if z == 0 else 131072 if z == 1 else 16384 if z == 2 else 86272
def fK(z: Nat) -> Nat:
    return 262144 if z == 0 else 131072 if z == 1 else 256 if z == 2 else 86272 if z == 3 else 64
def nlo(S: Nat, c: Nat) -> Nat:
    return k_n(kof(S, c // 2))
def key0(d: Nat, m: Nat, n: Nat) -> Nat:
    return 262144 if xs(d, m) * xs(d, n) == 0 else xc(d, m) * 512 + xc(d, n)
def key1(d: Nat, a: Nat, m: Nat) -> Nat:
    return 131072 if zs(d, a) * xs(d, m) == 0 else xc(d, m) * 256 + zu(d, a)
def vc(v: Nat) -> Nat:
    return (v - 256) // 168
def vp(v: Nat) -> Nat:
    return (v - 256) % 168
def vsg(v: Nat) -> Real:
    return ys(vc(v), vp(v)) if 256 <= v and vp(v) < 4 else 1
def key3(v: Nat) -> Nat:
    return (86272 if ys(vc(v), vp(v)) == 0 else yu(vc(v), vp(v))) if 256 <= v and vp(v) < 4 else v
def key4(S: Nat, v: Nat) -> Nat:
    return label(S, v, 0, 0) if v < 256 else label(S, vc(v) // 2, 1, vc(v) % 2) if 4 <= vp(v) and vp(v) < nlo(S, vc(v)) else 64
def fkey(z: Nat, v: Nat) -> Nat:
    return (key0(v // 8 // 8, v // 8 % 8, v % 8) if z == 0 else key1(v // 8 // 16, v // 8 % 16, v % 8) if z == 1 else
        zu(v // 16, v % 16) if z == 2 else key3(v) if z == 3 else key4(z - 4, v))
assert all(fK(z) <= fkey(z, v) or (f_p(z, v) < flen(z, fkey(z, v)) and flst(z, fkey(z, v), f_p(z, v)) == v) for z in range(6) for v in range(fN(z)))
assert all(flst(z, k, t) < fN(z) and fkey(z, flst(z, k, t)) == k and f_p(z, flst(z, k, t)) == t for z in range(6) for k in range(fK(z)) for t in range(flen(z, k)))
def omv(S: Nat, v: Nat, t: Nat, l: Nat, b: Nat) -> Real:
    return omg(S, v // 16, v % 16, t, b) if kof(S, v // 16 // 4) == l else 0
assert all(sum(omv(S, flst(2, C, n), t, l, b) for n in range(flen(2, C))) <= k_k(kof(S, C), l, b)
    for C in range(256) for S in range(2) for t in range(2) for l in range(sz(12)) for b in range(16))
assert all(xs(d, m) == 0 or (t_n(k_t(kof(S, d // 4))) <= 8 * nlo(S, xc(d, m)) and (k_z(kof(S, d // 4)) != 2 or nlo(S, xc(d, m)) == 168))
    for S in range(2) for d in range(1024) for m in range(8))
def Gh(S: Nat, C: Nat, D: Nat) -> Real:
    return Gr(S, tri(C, D)) if k_n(kof(S, C)) == k_n(kof(S, D)) else 0
assert all(psd(256, lambda C, D: Gh(S, C, D)) and psd(256, lambda C, D: Gh(S, C, D) - (k_g(kof(S, C)) + k_m(kof(S, C)) if C == D else 0)) for S in range(2))
def Wg(g: Nat, s: Nat, r: Nat) -> Real:
    return ((Wv(k_t(g_p(g)), s, r) if s < t_n(k_t(g_p(g))) and r < t_n(k_t(g_p(g))) else 0)
        + (sum(Wd(g, a, r) if src(k_z(g_p(g)), a) == s else 0 for a in range(16)) if s < 48 else 0))
def term0(S: Nat, v: Nat, p: Nat, q: Nat) -> Real:
    return xs(v // 8 // 8, v // 8 % 8) * xs(v // 8 // 8, v % 8) * Wg(cls(S, v // 8 // 8 // 4), p * 8 + v // 8 % 8, q * 8 + v % 8)
def Hy(S: Nat, c: Nat, p: Nat, e: Nat, q: Nat) -> Real:
    return ((Mg(cls(S, c // 2), p, q) if c == e else 0) + (((Gh(S, c // 2, e // 2) if 4 <= p else 0) if c % 2 == e % 2 else 0) if p == q else 0)
        + sum(term0(S, flst(0, c * 512 + e, t), p, q) for t in range(flen(0, c * 512 + e))))
def term1(S: Nat, v: Nat, p: Nat) -> Real:
    return zs(v // 8 // 16, v // 8 % 16) * xs(v // 8 // 16, v % 8) * Wd(cls(S, v // 8 // 16 // 4), v // 8 % 16, p * 8 + v % 8)
def cpl(S: Nat, c: Nat, p: Nat, C: Nat) -> Real:
    return sum(term1(S, flst(1, c * 256 + C, t), p) for t in range(flen(1, c * 256 + C)))
def Hm(S: Nat, c: Nat, C: Nat, D: Nat) -> Real:
    return (0 if flen(1, c * 256 + C) == 0 or flen(1, c * 256 + D) == 0 else
        sum(0 if p < nlo(S, c) else cpl(S, c, p, C) * cpl(S, c, p, D) for p in range(168)) / (4 * k_m(kof(S, c // 2))))
def Hu(S: Nat, C: Nat, D: Nat) -> Real:
    return ((Cst(4) - Lb(S) if C == D else 0) - Gh(S, C, D) * cpar(C, 8) * cpar(D, 8) * (real(7) - cpop(D, 0) - cpop(D, 1))
        - sum(Hm(S, c, C, D) for c in range(512)))
def Hall(S: Nat, v: Nat, w: Nat) -> Real:
    return (Hu(S, v, w) if w < 256 else 0) if v < 256 else 0 if w < 256 else Hy(S, vc(v), vp(v), vc(w), vp(w))
def Hvar(S: Nat, a: Nat, b: Nat) -> Real:
    return sum(vsg(flst(3, a, t)) * vsg(flst(3, b, u)) * Hall(S, flst(3, a, t), flst(3, b, u)) for t in range(flen(3, a)) for u in range(flen(3, b)))
assert all(psd(flen(4 + S, a * 8 + b), lambda i, j: Hvar(S, flst(4 + S, a * 8 + b, i), flst(4 + S, a * 8 + b, j))) for S in range(2) for a in range(6) for b in range(4))
assert all(flen(4 + S, k) == 0 or (k // 8 < 6 and k % 8 < 4) for S in range(2) for k in range(64))
def u_I(S: Nat, m: Nat) -> Nat: ...
assert all(u_u(tri(m, n)) == max(m, n) and u_v(tri(m, n)) == min(m, n) and rok(210276 + tri(m, n), 1, sz(8) + m, sz(8) + n) == 1 for m in range(116) for n in range(116))
def UBt(q: Nat, r: Nat) -> Real:
    return boys(Utop(q, r), qrho(q, r) * qdist(q, r)) if r <= q else 0
def UFt(n: Nat) -> Real:
    q = d_a(n + sz(17))
    r = d_b(n + sz(17))
    return sqrt(pi / (qex(q) + qex(r))) ** 3 * FCtop(qrho(q, r), qdist(q, r), d_i(n + sz(17)), Utop(q, r), UBt(q, r))
def UFm(q: Nat, r: Nat, i: Nat, n: Nat) -> Real:
    return UFt(n) if qok(n + sz(17), q, r, i) == 1 and q_k(q) == 1 and r <= q and i <= Utop(q, r) else F2d(q, r, i)
def UGt(k: Nat, n: Nat) -> Real:
    return G2d(d_a(n + sz(19)), d_b(n + sz(19)), k, d_i(n + sz(19)))
def UGm(a: Nat, b: Nat, k: Nat, i: Nat, n: Nat) -> Real:
    return UGt(k, n) if qok(n + sz(19), a, b, i) == 1 else G2d(a, b, k, i)
def UHd(a: Nat, b: Nat, v: Nat) -> Real:
    n = qpos(a, b) - sz(19)
    f = qpos(a_q(a), a_q(b)) - sz(17) + v
    return sum(UGm(a, b, 2, k, n + k) * UFm(a_q(a), a_q(b), v + k, f + k) for k in range(a_l(a) + a_l(b) - 1))
def UHt(n: Nat) -> Real:
    return UHd(a_c(d_a(n + sz(19))), a_c(d_b(n + sz(19))), d_i(n + sz(19)))
def UHm(a: Nat, b: Nat, v: Nat, n: Nat) -> Real:
    return UHt(n) if a_c(d_a(n + sz(19))) == a and a_c(d_b(n + sz(19))) == b and d_i(n + sz(19)) == v else H2d(a, b, v)
def Ueri(r: Nat, s: Nat) -> Real:
    x = qpos(r_a(r, 0), r_a(s, 0)) - sz(19)
    y = qpos(r_a(r, 1), r_a(s, 1)) - sz(19)
    z = qpos(a_c(r_a(r, 2)), a_c(r_a(s, 2))) - sz(19)
    return sum(UGm(r_a(r, 0), r_a(s, 0), 0, i, x + i) * sum(UGm(r_a(r, 1), r_a(s, 1), 1, j, y + j) * UHm(r_a(r, 2), r_a(s, 2), i + j, z + i + j)
        for j in range(a_l(r_a(r, 1)) + a_l(r_a(s, 1)) - 1)) for i in range(a_l(r_a(r, 0)) + a_l(r_a(s, 0)) - 1))
def Uer(r: Nat, s: Nat) -> Real:
    return Ueri(r, s) if a_q(r_a(s, 2)) <= a_q(r_a(r, 2)) else Ueri(s, r)
def UEt(u: Nat, v: Nat) -> Real:
    return Uer(210276 + u, 210276 + v) if v <= u else Uer(210276 + (6785 - u), 210276 + (6786 - v))
def UEl(r: Nat, s: Nat) -> Real:
    return UEt(r, s) if r < 3393 else UEt(6785 - r, 6786 - s)
def UE1(r: Nat, S: Nat, x: Nat) -> Real:
    return sum(Uct(S, u_u(x), t) * sum(Uct(S, u_v(x), u) * UEl(max(r, tri(u_i(S, u_u(x), t) % 116, u_i(S, u_v(x), u) % 116)), min(r, tri(u_i(S, u_u(x), t) % 116, u_i(S, u_v(x), u) % 116)))
        for u in range(u_n(S, u_v(x)))) for t in range(u_n(S, u_u(x))))
def UE2(x: Nat, S: Nat, y: Nat) -> Real:
    return sum(Uct(S, u_u(y), t) * sum(Uct(S, u_v(y), u) * UE1(tri(u_i(S, u_u(y), t) % 116, u_i(S, u_v(y), u) % 116), S, x)
        for u in range(u_n(S, u_v(y)))) for t in range(u_n(S, u_u(y)))) if y <= x else 0
assert all(0 < UW(S, i, i) for S in range(2) for i in range(56))
def UE3(x: Nat, S: Nat, a: Nat, i: Nat) -> Real:
    return sum(UU(S, a, j) * UE2(max(x, tri(j, i)), S, min(x, tri(j, i))) for j in range(56))
def UE4(x: Nat, S: Nat, z: Nat) -> Real:
    return sum(UU(S, u_v(z), i) * UE3(x, S, u_u(z), i) for i in range(56))
def UE5(z: Nat, S: Nat, a: Nat, i: Nat) -> Real:
    return sum(UU(S, a, j) * UE4(tri(j, i), S, z) for j in range(56)) if u_u(z) <= a else 0
def UE6(z: Nat, S: Nat, w: Nat) -> Real:
    return sum(UU(S, u_v(w), i) * UE5(z, S, u_u(w), i) for i in range(56)) if u_u(z) <= u_u(w) else 0
def Ug(S: Nat, z: Nat, w: Nat) -> Real:
    return UE6(z, S, w) if u_u(z) <= u_u(w) else UE6(w, S, z)
def Usw(S: Nat, e: Nat, i: Nat) -> Nat:
    return i + 4 + S if i + S < 3 and e // 2 ** i % 2 == 1 else i - 4 - S if 4 + S <= i and e // 2 ** (i - 4 - S) % 2 == 1 else i
assert all(u_P(S, n, i) < 7 and Usp(S, u_P(S, n, i)) == Usp(S, i) and (2 <= i or u_P(S, n // 12 * 12, i) == u_P(S, n, i)) and all(u_P(S, n, i) != u_P(S, n, j) or i == j for j in range(7))
    and u_I(S, sum(u_P(S, n, j) * 7 ** j for j in range(7))) == n for S in range(2) for n in range((12 + 8 * S) * 12) for i in range(7))
assert all(sum(0 if Usp(S, m // 7 ** i % 7) == Usp(S, i) and (m // 7 ** i % 7 != m // 7 ** j % 7 or i == j) else 1 for i in range(7) for j in range(7)) != 0
    or (u_I(S, m) < (12 + 8 * S) * 12 and all(u_P(S, u_I(S, m), i) == m // 7 ** i % 7 for i in range(7))) for S in range(2) for m in range(7 ** 7))
assert all(u_o(S, d, i) < 56 for S in range(2) for d in range(u_D(S)) for i in range(7))
assert all(u_x(S, I, e) < u_D(S) and u_w(S, u_x(S, I, e)) == u_w(S, u_x(S, I, 0)) and all(u_o(S, u_x(S, I, e), i) == u_o(S, u_x(S, I, 0), Usw(S, e, i) % 7) for i in range(7))
    for S in range(2) for I in range(u_N(S)) for e in range(8))
def Uel(S: Nat, d: Nat, e: Nat, n: Nat, t: Nat) -> Real:
    return (Enuc(4) - Ub(S) if t == 0 else 0) + sum(0 if Um(S, d, e, n, i) + 1 < t else (Uh(S, u_o(S, d, i), u_o(S, e, u_P(S, n, i))) if t == Um(S, d, e, n, i) else 0)
        + sum(0 if j == i else Ug(S, tri(u_o(S, d, i), u_o(S, e, u_P(S, n, i))), tri(u_o(S, d, j), u_o(S, e, u_P(S, n, j)))) if t == Um(S, d, e, n, i) + Um(S, d, e, n, j) else 0 for j in range(7)) / 2 for i in range(7))
def UH(S: Nat, d: Nat, e: Nat) -> Real:
    return sum(0 if 2 < Ulb(S, d, e, n * 12, 2) else sum(0 if 2 < Ulb(S, d, e, n * 12 + m, 7) else Usg(n * 12 + m, S) * Uel(S, d, e, n * 12 + m, Ulb(S, d, e, n * 12 + m, 7)) for m in range(12)) for n in range(12 + 8 * S))
def Urow(e: Nat, S: Nat) -> Real:
    return Uw(e, S) * (2 * sum(0 if 2 < Ulb(S, d, e, 0, 0) else Uw(d, S) * UH(S, d, e) for d in range(e)) + Uw(e, S) * UH(S, e, e)) if e < u_D(S) else 0
assert UAll < 0

assert 0.6152645 <= Lb(1) - Ub(0)
assert Ub(1) - Lb(0) <= 0.8353142
```

The certificate's arrays, by value or by size: o_m: 4 × 612; o_e: 5 × 752; o_n: 5 × 752; o_i: 437209; o_c: 6 × 437209; twn: 480; Mraw: 14196; twA: 480 × 168; twGr: 4 × 7260; she: 499; shc: 499; shL: 499; psh: 3540; pl: 3540 × 3; e_s: 898137; e_t: 898137; e_l: 7156424; eoff: 499 × 499; p_id: 499 × 499; p_s: 45090; p_t: 45090; Kc: 26; Kg: 26; q_s: 3228; q_t: 3228; q_k: 3228; a_q: 33017; a_i: 33017; a_j: 33017; a_c: 33017; qoff: 33017; qst: 33017; qcum: 33017; q_a: 1438970; q_r: 33017; q_b: 2104595; r_u: 217062; r_v: 217062; r_a: 217062 × 3; sz: 20; mesh: 183; twt: 480; c_n = [[32, 77, 84, 69], [36, 63, 86, 79]]; c_i: 2 × 4 × 168; c_v: 2 × 4 × 168; s_o: 2 × 18 × 169; s_i: 27202; s_v: 27202; c_r: 2 × 168 × 168; cls: 2 × 256; g_p: 137; g_u: 137 × 16; g_A: 137 × 164 × 4; k_t: 53; k_n: 53; k_g: 53; k_m: 53; k_G: 53 × 13530; k_u: 53 × 16; k_w: 53 × 16; k_k: 53 × 53 × 16; t_z = [0, 0, 0, 0, 1, 1, 1, 2, 1]; t_n = [200, 480, 640, 0, 200, 480, 680, 880, 0]; Ld: 3 × 16 × 1384; Nd: 3 × 16 × 164 × 164; Gr: 2 × 32896; Lb = [-14.982247182189417, -14.299344744426381]; g_o: 137; g_M: 208879; t_o = [0, 20100, 135540, 340660, 340660, 360760, 476200, 707740, 1095380]; t_L: 1095380; f_o: 6 × 262145; f_p: 6 × 131072; f_l: 163855; u_u: 6786; u_v: 6786; u_n: 2 × 56; u_i: 2 × 56 × 40; u_N = [10181, 13017]; u_D = [21998, 21999]; ….

The calls to `show` printed:

```text
[-2.000005778463135181959770e-7 +/- 2.32e-31]
[-1.999998092999108199073347e-7 +/- 1.21e-27]
```

## Proof

Comments that start with `-->` or `/->` are Lean's own output: what is new in the first goal and its hypotheses before the next tactic, apart from very long entries. In them, … is a subterm that hasn't changed since that goal or hypothesis was last shown.

```lean
-- Left out here: 1372 repetitive declarations (Config, unit, unitOf, …, admits_confined).
section
noncomputable section
namespace QM
open Real Finset HermiteGaussian
open Numerics (qm_gauss_coefficient boys)

def cp (x : ℝ) (t : ℕ) : Polynomial ℝ := ∑ i ∈ range (t+1), Polynomial.monomial i (qm_gauss_coefficient t i x)

theorem cp_coeff (x : ℝ) (t i : ℕ) : (cp x t).coeff i = qm_gauss_coefficient t i x := by
  simp only [cp, Polynomial.finsetSum_coeff, Polynomial.coeff_monomial, sum_ite_eq', mem_range]
  --> ⊢ (if i < t + 1 then qm_gauss_coefficient t i x else 0) = qm_gauss_coefficient t i x
  split_ifs
  --> h✝ : i < t + 1  ⊢ qm_gauss_coefficient t i x = qm_gauss_coefficient t i x
  · rfl
  --> h✝ : ¬i < t + 1  ⊢ 0 = qm_gauss_coefficient t i x
  · exact (coefficient_eq_zero (by omega) x).symm

theorem cp_succ (x : ℝ) (t : ℕ) : cp x (t+1) = .X * (.C x * cp x t + t * cp x (t-1)) := by
  ext (_|n)
  --> ⊢ (cp x (t + 1)).coeff 0 = (Polynomial.X * (Polynomial.C x * cp x t + ↑t * cp x (t - 1))).coeff 0
  · simp [cp_coeff, coefficient_eq_zero]
  --> n : ℕ
  --> ⊢ (cp x (t + 1)).coeff (n + 1) = (Polynomial.X * (Polynomial.C x * cp x t + ↑t * cp x (t - 1))).coeff (n + 1)
  · simp [cp_coeff, coefficient_succ]

theorem cp_pred (x : ℝ) (t : ℕ) : t * cp x t = t * .X * (.C x * cp x (t-1) + (t-1:ℕ) * cp x (t-1-1)) := by
  rcases t with _|t
  --> ⊢ ↑0 * cp x 0 = ↑0 * Polynomial.X * (Polynomial.C x * cp x (0 - 1) + ↑(0 - 1) * cp x (0 - 1 - 1))
  · simp
  --> ⊢ ↑(t + 1) * cp x (t + 1) = ↑(t + 1) * Polynomial.X * (Polynomial.C x * cp x (t + 1 - 1) + ↑(t + 1 - 1) * cp x (t + 1 - 1 - 1))
  · simp only [Nat.add_sub_cancel, cp_succ]; /-> ⊢ ↑(t + 1) * (Polynomial.X * (Polynomial.C x * cp x t + ↑t * cp x (t - 1))) = ↑(t + 1) * Polynomial.X * (Polynomial.C x * cp x t + ↑t * cp x (t - 1)) -/ ring

theorem mul_pred_cast {R : Type*} [CommRing R] (t : ℕ) : (t:R) * (t-1:ℕ) = t * (t-1) := by
  rcases t with _|t <;> simp

theorem cp_deriv (x : ℝ) (t : ℕ) :
    2 * (cp x t).derivative = 2 * .C x * t * cp x (t-1) + t * (t-1:ℕ) * cp x (t-1-1) := by
  induction t using two_steps with
  --> ⊢ 2 * Polynomial.derivative (cp x 0) = 2 * Polynomial.C x * ↑0 * cp x (0 - 1) + ↑0 * ↑(0 - 1) * cp x (0 - 1 - 1)
  | zero => simp [cp]
  | succ t h h' =>
    --> h : 2 * Polynomial.derivative (cp x t) = 2 * Polynomial.C x * ↑t * cp x (t - 1) + ↑t * ↑(t - 1) * cp x (t - 1 - 1)
    --> h' : 2 * Polynomial.derivative (cp x (t - 1)) = 2 * Polynomial.C x * ↑(t - 1) * cp x (t - 1 - 1) + ↑(t - 1) * ↑(t - 1 - 1) * cp x (t - 1 - 1 - 1)
    --> ⊢ 2 * Polynomial.derivative (cp x (t + 1)) = 2 * Polynomial.C x * ↑(t + 1) * cp x (t + 1 - 1) + ↑(t + 1) * ↑(t + 1 - 1) * cp x (t + 1 - 1 - 1)
    simp only [cp_succ, Polynomial.derivative_mul, Polynomial.derivative_add, Polynomial.derivative_X, Polynomial.derivative_C,
      Polynomial.derivative_natCast, Nat.add_sub_cancel, Nat.cast_add, Nat.cast_one]
    --> ⊢ 2 * (1 * (Polynomial.C x * cp x t + ↑t * cp x (t - 1)) + Polynomial.X * (0 * cp x t + Polynomial.C x * Polynomial.derivative (cp x t) + (0 * cp x (t - 1) + ↑t * Polynomial.derivative (cp x (t - 1))))) = 2 * Polynomial.C x * (↑t + 1) * cp x t + (↑t + 1) * ↑t * cp x (t - 1)
    linear_combination .X * .C x * h + .X * t * h' - 2 * .C x * cp_pred x t - t * cp_pred x (t-1) + cp x (t-1) * mul_pred_cast (R := Polynomial ℝ) t

theorem coef_pow (t i : ℕ) (x : ℝ) : qm_gauss_coefficient t i x = qm_gauss_coefficient t i 1 * x ^ (2*i-t) := …  -- left out, as it's proved elsewhere

def lam (F : ℕ → ℝ) : Polynomial ℝ →ₗ[ℝ] ℝ := Polynomial.lsum fun n => F n • LinearMap.id

theorem lam_mono (F : ℕ → ℝ) (n : ℕ) (a : ℝ) : lam F (.monomial n a) = a * F n := by
  simp [lam, mul_comm]

theorem lam_eval (c z : ℝ) (q : Polynomial ℝ) : lam (fun n => c * z ^ n) q = c * q.eval z := by
  induction q using Polynomial.induction_on' with
  --> p : Polynomial ℝ;  a : (lam fun n => c * z ^ n) p = c * Polynomial.eval z p
  --> b : (lam fun n => c * z ^ n) q = c * Polynomial.eval z q
  --> ⊢ (lam fun n => c * z ^ n) (p + q) = c * Polynomial.eval z (p + q)
  | add p q a b => simp [a, b, mul_add]
  --> n : ℕ;  a : ℝ
  --> ⊢ (lam fun n => c * z ^ n) ((Polynomial.monomial n) a) = c * Polynomial.eval z ((Polynomial.monomial n) a)
  | monomial n a => simp [lam_mono]; /-> ⊢ a * (c * z ^ n) = c * (a * z ^ n) -/ ring

theorem lam_sum (s : Finset ℕ) (c : ℕ → ℝ) (F : ℕ → ℕ → ℝ) (q : Polynomial ℝ) :
    lam (fun n => ∑ g ∈ s, c g * F g n) q = ∑ g ∈ s, c g * lam (F g) q := by
  induction q using Polynomial.induction_on' with
  --> p : Polynomial ℝ;  a : (lam fun n => ∑ g ∈ s, c g * F g n) p = ∑ g ∈ s, c g * (lam (F g)) p
  --> b : (lam fun n => ∑ g ∈ s, c g * F g n) q = ∑ g ∈ s, c g * (lam (F g)) q
  --> ⊢ (lam fun n => ∑ g ∈ s, c g * F g n) (p + q) = ∑ g ∈ s, c g * (lam (F g)) (p + q)
  | add p q a b => simp [a, b, mul_add, sum_add_distrib]
  --> n : ℕ;  a : ℝ
  --> ⊢ (lam fun n => ∑ g ∈ s, c g * F g n) ((Polynomial.monomial n) a) = ∑ g ∈ s, c g * (lam (F g)) ((Polynomial.monomial n) a)
  | monomial n a => simp [lam_mono, mul_sum, mul_left_comm]

theorem lam_tri (F : ℕ → ℝ) (q : Fin 3 → Polynomial ℝ) (n : Fin 3 → ℕ) (h : ∀ k i, n k ≤ i → (q k).coeff i = 0) :
    lam F (∏ k, q k) = ∑ i ∈ range (n 0), (q 0).coeff i * ∑ j ∈ range (n 1), (q 1).coeff j *
      ∑ k ∈ range (n 2), (q 2).coeff k * F (i+j+k) := by
  have e (k) : q k = ∑ i ∈ range (n k), .monomial i ((q k).coeff i) := by
    ext i
    --> i : ℕ  ⊢ (q k).coeff i = (∑ i ∈ range (n k), (Polynomial.monomial i) ((q k).coeff i)).coeff i
    simp only [Polynomial.finsetSum_coeff, Polynomial.coeff_monomial, sum_ite_eq', mem_range]
    --> ⊢ (q k).coeff i = if i < n k then (q k).coeff i else 0
    split_ifs
    --> h✝ : i < n k  ⊢ (q k).coeff i = (q k).coeff i
    · rfl
    --> h✝ : ¬i < n k  ⊢ (q k).coeff i = 0
    · exact h k i (by omega)
  conv_lhs => rw [Fin.prod_univ_three, mul_assoc, e 0, e 1, e 2]
  --> ⊢ (lam F) ((∑ i ∈ range (n 0), (Polynomial.monomial i) ((q 0).coeff i)) * ((∑ i ∈ range (n 1), (Polynomial.monomial i) ((q 1).coeff i)) * ∑ i ∈ range (n 2), (Polynomial.monomial i) ((q 2).coeff i))) = …
  simp only [sum_mul]
  --> ⊢ (lam F) (∑ i ∈ range (n 0), … * ∑ i ∈ range (n 1), … * …) = …
  simp only [mul_sum, map_sum, Polynomial.monomial_mul_monomial, lam_mono, mul_assoc, add_assoc]

structure HasF (K : Space → ℝ) (F : ℝ → ℝ → ℕ → ℝ) : Prop where
  w : Weight K
  eq : ∀ p > 0, ∀ (l) (P C : Space), ∫ x, K (x - C) * hermiteGauss p l (P - x) =
    lam (F p (∑ k, (P k - C k) ^ 2)) (∏ k, cp (P k - C k) (l k))

variable {K : Space → ℝ} {F : ℝ → ℝ → ℕ → ℝ} {p q : ℝ}

theorem HasF.int (h : HasF K F) (hp : 0 < p) (l) (P C : Space) : Integrable fun x => K (x - C) * hermiteGauss p l (P - x) :=
  ((h.w.comp (Onto.id.sub_const C)).mul_rapid (rapid hp)).integrable

theorem D_eval (t : ℕ) (p x : ℝ) : D t p x = exp (-p * x ^ 2) * (cp x t).eval (-2 * p) := by
  simp only [D_eq_sum (Nat.lt_add_one t), cp, Polynomial.eval_finsetSum, Polynomial.eval_monomial, mul_sum]
  --> ⊢ ∑ n ∈ range (t + 1), qm_gauss_coefficient t n x * ((-2 * p) ^ n * rexp (-p * x ^ 2)) = ∑ i ∈ range (t + 1), rexp (-p * x ^ 2) * (qm_gauss_coefficient t i x * (-2 * p) ^ i)
  exact sum_congr rfl fun _ _ => by ring

theorem hasF_gauss (hq : 0 ≤ q) : HasF (fun x => exp (-q * ‖x‖ ^ 2))
    fun p d n => √(π / (p + q)) ^ 3 * exp (-(p * q / (p + q)) * d) * (-2 * (p * q / (p + q))) ^ n := by
  refine ⟨by fun_prop (disch := assumption), fun p hp l P C => ?_⟩
  --> p : ℝ;  hp : p > 0;  l : Fin 3 → ℕ;  P C : Space
  --> ⊢ ∫ (x : Space), rexp (-q * ‖x - C‖ ^ 2) * hermiteGauss p l (P - x) = (lam fun n => √(π / (p + q)) ^ 3 * rexp (-(p * q / (p + q)) * ∑ k, (P.ofLp k - C.ofLp k) ^ 2) * (-2 * (p * q / (p + q))) ^ n) (∏ k, cp (P.ofLp k - C.ofLp k) (l k))
  rw [hermiteGauss_gaussian hp hq, lam_eval, hermiteGauss_eq_prod]
  --> ⊢ √(π / (p + q)) ^ 3 * ∏ k, D (l k) (p * q / (p + q)) ((P - C).ofLp k) = … * Polynomial.eval (-2 * (p * q / (p + q))) …
  simp only [D_eval, prod_mul_distrib, Polynomial.eval_prod, mul_sum, exp_sum, PiLp.sub_apply, mul_assoc]

theorem HasF.sum (s : Finset ℕ) (c : ℕ → ℝ) {K : ℕ → Space → ℝ} {F : ℕ → ℝ → ℝ → ℕ → ℝ} (h : ∀ g, HasF (K g) (F g)) :
    HasF (fun x => ∑ g ∈ s, c g * K g x) fun p d n => ∑ g ∈ s, c g * F g p d n := by
  have := fun g => (h g).w
  --> this : ∀ (g : ℕ), Weight (K g)
  refine ⟨by fun_prop, fun p hp l P C => ?_⟩
  --> p : ℝ;  hp : p > 0;  l : Fin 3 → ℕ;  P C : Space
  --> ⊢ ∫ (x : Space), (∑ g ∈ s, c g * K g (x - C)) * hermiteGauss p l (P - x) = (lam fun n => ∑ g ∈ s, c g * F g p (∑ k, (P.ofLp k - C.ofLp k) ^ 2) n) (∏ k, cp (P.ofLp k - C.ofLp k) (l k))
  simp only [sum_mul, mul_assoc, lam_sum]
  --> ⊢ ∫ (x : Space), ∑ x_1 ∈ s, c x_1 * (K x_1 (x - C) * hermiteGauss p l (P - x)) = ∑ g ∈ s, c g * (lam (F g p (∑ x, (P.ofLp x - C.ofLp x) ^ 2))) (∏ x, cp (P.ofLp x - C.ofLp x) (l x))
  rw [integral_finsetSum _ fun g _ => ((h g).int hp l P C).const_mul _]
  --> ⊢ ∑ i ∈ s, ∫ (a : Space), c i * (K i (a - C) * hermiteGauss p l (P - a)) = …
  simp only [integral_const_mul, (h _).eq p hp]

def FCo (p d : ℝ) (n : ℕ) : ℝ := 2 * π / p * ((-2 * p) ^ n * boys n (p * d))

theorem hasF_coulomb : HasF (fun x => 1 / ‖x‖) FCo := by
  refine ⟨weight_coulomb, fun p hp l P C => ?_⟩
  --> p : ℝ;  hp : p > 0;  l : Fin 3 → ℕ;  P C : Space
  --> ⊢ ∫ (x : Space), 1 / ‖x - C‖ * hermiteGauss p l (P - x) = (lam (FCo p (∑ k, (P.ofLp k - C.ofLp k) ^ 2))) (∏ k, cp (P.ofLp k - C.ofLp k) (l k))
  rw [hermiteGauss_coulomb hp, hermiteCoulomb_eq_sum, lam_tri _ _ (fun k => l k + 1) fun k i h => by
    --> k : Fin 3;  i : ℕ;  h : l k + 1 ≤ i  ⊢ (cp (P.ofLp k - C.ofLp k) (l k)).coeff i = 0
    rw [cp_coeff, coefficient_eq_zero (by omega)]]
  simp only [cp_coeff, FCo, Fin.sum_univ_three, zero_add, PiLp.sub_apply, mul_left_comm _ (2 * π / p), ← mul_sum]

theorem prod_lines {ι : Type} [DecidableEq ι] {P : Space} {f : Fin 3 → ℝ → ℝ} {s : Fin 3 → Finset ι} {E : Fin 3 → ι → ℝ} {m : Fin 3 → ι → ℕ}
    (hf : ∀ k x, f k x = ∑ t ∈ s k, E k t * D (m k t) p (P k - x)) (x : Space) :
    ∏ k, f k (x k) = ∑ t ∈ Fintype.piFinset s, (∏ k, E k (t k)) * hermiteGauss p (fun k => m k (t k)) (P - x) := by
  simp only [hf, prod_univ_sum, hermiteGauss_eq_prod, prod_mul_distrib, PiLp.sub_apply]

theorem HasF.one {ι : Type} [DecidableEq ι] (h : HasF K F) (hp : 0 < p) {P : Space} (C : Space) {f : Fin 3 → ℝ → ℝ}
    {s : Fin 3 → Finset ι} {E : Fin 3 → ι → ℝ} {m : Fin 3 → ι → ℕ}
    (hf : ∀ k x, f k x = ∑ t ∈ s k, E k t * D (m k t) p (P k - x)) :
    Integrable (fun x => K (x - C) * ∏ k, f k (x k)) ∧
    ∫ x, K (x - C) * ∏ k, f k (x k) = lam (F p (∑ k, (P k - C k) ^ 2)) (∏ k, ∑ t ∈ s k, E k t • cp (P k - C k) (m k t)) := by
  simp only [prod_lines hf, mul_sum, mul_left_comm (K _)]
  --> ⊢ Integrable (fun x => ∑ x_1 ∈ Fintype.piFinset s, (∏ k, E k (x_1 k)) * (K (x - C) * hermiteGauss p (fun k => m k (x_1 k)) (P - x))) volume ∧ ∫ (x : Space), ∑ x_1 ∈ Fintype.piFinset s, (∏ k, E k (x_1 k)) * (K (x - C) * hermiteGauss p (fun k => m k (x_1 k)) (P - x)) = (lam (F p (∑ x, (P.ofLp x - C.ofLp x) ^ 2))) (∏ x, ∑ x_1 ∈ s x, E x x_1 • cp (P.ofLp x - C.ofLp x) (m x x_1))
  refine ⟨integrable_finsetSum _ fun g _ => (h.int hp _ P C).const_mul _, ?_⟩
  --> ⊢ ∫ (x : Space), ∑ x_1 ∈ Fintype.piFinset s, (∏ k, E k (x_1 k)) * (K (x - C) * hermiteGauss p (fun k => m k (x_1 k)) (P - x)) = (lam (F p (∑ x, (P.ofLp x - C.ofLp x) ^ 2))) (∏ x, ∑ x_1 ∈ s x, E x x_1 • cp (P.ofLp x - C.ofLp x) (m x x_1))
  rw [integral_finsetSum _ fun g _ => (h.int hp _ P C).const_mul _]
  --> ⊢ ∑ i ∈ Fintype.piFinset s, ∫ (a : Space), (∏ k, E k (i k)) * (K (a - C) * hermiteGauss p (fun k => m k (i k)) (P - a)) = …
  simp only [integral_const_mul, h.eq p hp, prod_univ_sum, map_sum, prod_smul, map_smul, smul_eq_mul]

theorem HasF.two (h : HasF K F) (hp : 0 < p) (hq : 0 < q) {P Q : Space} {f g : Fin 3 → ℝ → ℝ}
    {s s' : Fin 3 → Finset ℕ} {E E' : Fin 3 → ℕ → ℝ}
    (hf : ∀ k x, f k x = ∑ t ∈ s k, E k t * D t p (P k - x)) (hg : ∀ k x, g k x = ∑ t ∈ s' k, E' k t * D t q (Q k - x)) :
    ∫ x : Space, ∫ y : Space, (∏ k, f k (x k)) * (∏ k, g k (y k)) * K (x - y) = √(π / (p + q)) ^ 3 *
      lam (F (p * q / (p + q)) (∑ k, (P k - Q k) ^ 2))
        (∏ k, ∑ t ∈ s k, ∑ u ∈ s' k, (E k t * ((-1) ^ u * E' k u)) • cp (P k - Q k) (t + u)) := by
  simp only [prod_lines (m := fun _ t => t) hf, prod_lines (m := fun _ t => t) hg]
  --> ⊢ ∫ (x : Space) (y : Space), ((∑ t ∈ Fintype.piFinset s, (∏ k, E k (t k)) * hermiteGauss p (fun k => t k) (P - x)) * ∑ t ∈ Fintype.piFinset s', (∏ k, E' k (t k)) * hermiteGauss q (fun k => t k) (Q - y)) * K (x - y) = √(π / (p + q)) ^ 3 * (lam (F (p * q / (p + q)) (∑ x, (P.ofLp x - Q.ofLp x) ^ 2))) (∏ x, ∑ x_1 ∈ s x, ∑ x_2 ∈ s' x, (E x x_1 * ((-1) ^ x_2 * E' x x_2)) • cp (P.ofLp x - Q.ofLp x) (x_1 + x_2))
  rw [interaction_sum_sum h.w _ _ _ _ (fun _ _ => rapid hp) fun _ _ => rapid hq]
  --> ⊢ ∑ i ∈ Fintype.piFinset s, (∏ k, E k (i k)) * ∑ j ∈ Fintype.piFinset s', (∏ k, E' k (j k)) * ∫ (x : Space) (y : Space), hermiteGauss p (fun k => i k) (P - x) * hermiteGauss q (fun k => j k) (Q - y) * K (x - y) = …
  simp only [hermiteGauss_interaction hp hq h.w, h.eq _ (show 0 < p * q / (p + q) by positivity), prod_univ_sum, map_sum,
    prod_smul, map_smul, smul_eq_mul, mul_sum, Pi.add_apply]
  refine sum_congr rfl fun t _ => sum_congr rfl fun u _ => ?_
  --> t : Fin 3 → ℕ;  x✝¹ : t ∈ Fintype.piFinset s;  u : Fin 3 → ℕ;  x✝ : u ∈ Fintype.piFinset s'
  --> ⊢ (∏ k, E k (t k)) * ((∏ k, E' k (u k)) * ((-1) ^ (u 0 + u 1 + u 2) * √(π / (p + q)) ^ 3 * … (∏ x, cp (P.ofLp x - Q.ofLp x) (t x + u x)))) = √(π / (p + q)) ^ 3 * ((∏ i, E i (t i) * ((-1) ^ u i * E' i (u i))) * (lam (F (p * q / (p + q)) (∑ x, (P.ofLp x - Q.ofLp x) ^ 2))) (∏ i, cp (P.ofLp i - Q.ofLp i) (t i + u i)))
  generalize lam _ _ = z
  --> z : ℝ  ⊢ (∏ k, E k (t k)) * ((∏ k, E' k (u k)) * (… * z)) = √(π / (p + q)) ^ 3 * (… * z)
  simp only [Fin.prod_univ_three]; /-> ⊢ E 0 (t 0) * E 1 (t 1) * E 2 (t 2) * (E' 0 (u 0) * E' 1 (u 1) * E' 2 (u 2) * …) = √(π / (p + q)) ^ 3 * (E 0 (t 0) * ((-1) ^ u 0 * E' 0 (u 0)) * (E 1 (t 1) * ((-1) ^ u 1 * E' 1 (u 1))) * (E 2 (t 2) * ((-1) ^ u 2 * E' 2 (u 2))) * z) -/ ring

def FRo (h d : ℝ) (f : ℕ → ℝ) (n : ℕ) : ℝ :=
  d * (f n + h * (2 * f (n+1) + h * f (n+2))) + 2 * n * (f (n-1) + h * (2 * f n + h * f (n+1))) + 3 * h * (f n + h * f (n+1))

theorem lam_FRo (h d : ℝ) (f : ℕ → ℝ) (q : Polynomial ℝ) : lam (FRo h d f) q =
    lam f ((1 + .C h * .X) ^ 2 * (.C d * q + 2 * q.derivative) + 3 * .C h * (1 + .C h * .X) * q) := by
  induction q using Polynomial.induction_on' with
  --> p : Polynomial ℝ
  --> a : (lam (FRo h d f)) p = (lam f) ((1 + Polynomial.C h * Polynomial.X) ^ 2 * (Polynomial.C d * p + 2 * Polynomial.derivative p) + 3 * Polynomial.C h * (1 + Polynomial.C h * Polynomial.X) * p)
  --> b : (lam (FRo h d f)) q = (lam f) ((1 + Polynomial.C h * Polynomial.X) ^ 2 * (Polynomial.C d * q + 2 * Polynomial.derivative q) + 3 * Polynomial.C h * (1 + Polynomial.C h * Polynomial.X) * q)
  --> ⊢ (lam (FRo h d f)) (p + q) = (lam f) (… * (Polynomial.C d * (p + q) + 2 * Polynomial.derivative (p + q)) + … * (p + q))
  | add p q a b => rw [map_add, a, b, ← map_add, Polynomial.derivative_add]; congr 1; ring
  | monomial n a =>
    --> n : ℕ;  a : ℝ
    --> ⊢ (lam (FRo h d f)) ((Polynomial.monomial n) a) = (lam f) (… * (Polynomial.C d * (Polynomial.monomial n) a + 2 * Polynomial.derivative ((Polynomial.monomial n) a)) + … * (Polynomial.monomial n) a)
    rw [show (2 : Polynomial ℝ) = .C 2 from rfl, show (3 : Polynomial ℝ) = .C 3 from rfl]
    --> ⊢ … = (lam f) (… * (… + Polynomial.C 2 * …) + Polynomial.C 3 * Polynomial.C h * (1 + Polynomial.C h * Polynomial.X) * (Polynomial.monomial n) a)
    simp only [sq, mul_assoc, add_mul, mul_add, one_mul, Polynomial.derivative_monomial, Polynomial.C_mul_monomial,
      Polynomial.X_mul_monomial, (lam f).map_add, lam_mono, FRo]
    rcases n with _|n
    · simp; /-> ⊢ a * (d * f 0) + (a * (d * (h * (2 * f 1))) + a * (d * (h * (h * f 2)))) + (a * (3 * (h * f 0)) + a * (3 * (h * (h * f 1)))) = d * (a * f 0) + h * (d * (a * f 1)) + (h * (d * (a * f 1)) + h * (h * (d * (a * f 2)))) + (3 * (h * (a * f 0)) + 3 * (h * (h * (a * f 1)))) -/ ring
    · simp; ring

theorem hasF_norm : HasF (fun x => ‖x‖) fun p d => FRo (1 / (2 * p)) d (FCo p d) := by
  refine ⟨by fun_prop, fun p hp l P C => ?_⟩
  --> p : ℝ;  hp : p > 0;  l : Fin 3 → ℕ;  P C : Space
  --> ⊢ ∫ (x : Space), ‖x - C‖ * hermiteGauss p l (P - x) = (lam (FRo (1 / (2 * p)) (∑ k, (P.ofLp k - C.ofLp k) ^ 2) (FCo p (∑ k, (P.ofLp k - C.ofLp k) ^ 2)))) (∏ k, cp (P.ofLp k - C.ofLp k) (l k))
  generalize hh : 1 / (2 * p) = h
  --> h : ℝ;  hh : 1 / (2 * p) = h  ⊢ … = (lam (FRo h (∑ k, (P.ofLp k - C.ofLp k) ^ 2) …)) …
  have st (t : ℕ) (y : ℝ) : y * D t p y + h * D (t+1) p y + t * D (t-1) p y = 0 := by
    rw [D_succ, ← hh]; field_simp; /-> ⊢ y * D t p y + -(y * D t p y + ↑t * D (t - 1) p y) + ↑t * D (t - 1) p y = 0 -/ ring
  have key (c : Fin 3) := hasF_coulomb.one hp (P := P) C (s := fun _ => (univ : Finset (Fin 5)))
    (f := fun k x => (if k = c then (x - C k) ^ 2 else 1) * D (l k) p (P k - x))
    (E := fun k => if k = c then ![h^2, 2*h*(P k - C k), (P k - C k)^2+h*(2*l k+1), 2*(P k - C k)*l k, l k*(l k-1:ℕ)] else ![0,0,1,0,0])
    (m := fun k => ![l k+1+1, l k+1, l k, l k-1, l k-1-1]) (fun k x => by
      --> c k : Fin 3;  x : ℝ
      --> ⊢ (if k = c then (x - C.ofLp k) ^ 2 else 1) * D (l k) p (P.ofLp k - x) = ∑ t, (if k = c then ![h ^ 2, 2 * h * (P.ofLp k - C.ofLp k), (P.ofLp k - C.ofLp k) ^ 2 + h * (2 * ↑(l k) + 1), 2 * (P.ofLp k - C.ofLp k) * ↑(l k), ↑(l k) * ↑(l k - 1)] else ![0, 0, 1, 0, 0]) t * D (![l k + 1 + 1, l k + 1, l k, l k - 1, l k - 1 - 1] t) p (P.ofLp k - x)
      split_ifs
      --> h✝ : k = c
      --> ⊢ (x - C.ofLp k) ^ 2 * D (l k) p (P.ofLp k - x) = ∑ x_1, … x_1 * D (… x_1) p (P.ofLp k - x)
      · simp only [Fin.sum_univ_five, Matrix.cons_val]
        --> ⊢ … = h ^ 2 * D (l k + 1 + 1) p (P.ofLp k - x) + 2 * h * (P.ofLp k - C.ofLp k) * D (l k + 1) p (P.ofLp k - x) + ((P.ofLp k - C.ofLp k) ^ 2 + h * (2 * ↑(l k) + 1)) * D (l k) p (P.ofLp k - x) + 2 * (P.ofLp k - C.ofLp k) * ↑(l k) * D (l k - 1) p (P.ofLp k - x) + ↑(l k) * ↑(l k - 1) * D (l k - 1 - 1) p (P.ofLp k - x)
        generalize l k = t
        --> t : ℕ
        --> ⊢ (x - C.ofLp k) ^ 2 * D t p (P.ofLp k - x) = h ^ 2 * D (t + 1 + 1) p (P.ofLp k - x) + 2 * h * (P.ofLp k - C.ofLp k) * D (t + 1) p (P.ofLp k - x) + ((P.ofLp k - C.ofLp k) ^ 2 + h * (2 * ↑t + 1)) * D t p (P.ofLp k - x) + 2 * (P.ofLp k - C.ofLp k) * ↑t * D (t - 1) p (P.ofLp k - x) + ↑t * ↑(t - 1) * D (t - 1 - 1) p (P.ofLp k - x)
        have a := st (t+1) (P k - x)
        --> a : (P.ofLp k - x) * D (t + 1) p (P.ofLp k - x) + h * D (t + 1 + 1) p (P.ofLp k - x) + ↑(t + 1) * D (t + 1 - 1) p (P.ofLp k - x) = 0
        have e : t * D (t-1+1) p (P k - x) = t * D t p (P k - x) := by rcases t with _|t <;> simp
        simp only [Nat.add_sub_cancel, Nat.cast_add, Nat.cast_one] at a
        --> a : … + (↑t + 1) * D t p (P.ofLp k - x) = 0
        linear_combination (P k - x - 2 * (P k - C k)) * st t (P k - x) - h * a - t * st (t-1) (P k - x) + h * e
      --> h✝ : ¬k = c
      --> ⊢ 1 * D (l k) p (P.ofLp k - x) = ∑ x_1, ![0, 0, 1, 0, 0] x_1 * D (… x_1) p (P.ofLp k - x)
      · simp [Fin.sum_univ_five])
  have e (x : Space) : ‖x - C‖ * hermiteGauss p l (P - x) =
      ∑ c : Fin 3, 1 / ‖x - C‖ * ∏ k, (if k = c then (x k - C k) ^ 2 else 1) * D (l k) p (P k - x k) := by
    have : ‖x - C‖ = 1 / ‖x - C‖ * ‖x - C‖ ^ 2 := by
      by_cases z : ‖x - C‖ = 0
      --> z : ‖x - C‖ = 0
      · simp [z]
      --> z : ¬‖x - C‖ = 0
      · field_simp
    conv_lhs => rw [this, EuclideanSpace.real_norm_sq_eq]
    --> ⊢ (1 / ‖x - C‖ * ∑ i, (x - C).ofLp i ^ 2) * hermiteGauss p l (P - x) = …
    simp only [Fin.sum_univ_three, Fin.prod_univ_three, hermiteGauss_eq_prod]
    simp; ring
  simp only [e]
  --> ⊢ ∫ (x : Space), ∑ x_1, 1 / ‖x - C‖ * ∏ x_2, (if x_2 = x_1 then (x.ofLp x_2 - C.ofLp x_2) ^ 2 else 1) * D (l x_2) p (P.ofLp x_2 - x.ofLp x_2) = (lam (FRo h (∑ x, (P.ofLp x - C.ofLp x) ^ 2) (FCo p (∑ x, (P.ofLp x - C.ofLp x) ^ 2)))) (∏ x, cp (P.ofLp x - C.ofLp x) (l x))
  rw [integral_finsetSum _ fun c _ => (key c).1]
  --> ⊢ ∑ i, ∫ (a : Space), 1 / ‖a - C‖ * ∏ k, (if k = i then (a.ofLp k - C.ofLp k) ^ 2 else 1) * D (l k) p (P.ofLp k - a.ofLp k) = …
  simp only [fun c => (key c).2, lam_FRo, ← map_sum]
  congr 1
  have pe (d : ℝ) (t : ℕ) (b : Prop) [Decidable b] : ∑ i : Fin 5, (if b then ![h^2, 2*h*d, d^2+h*(2*t+1), 2*d*t, t*(t-1:ℕ)] else ![0,0,1,0,0]) i •
      cp d (![t+1+1, t+1, t, t-1, t-1-1] i) = if b then (1 + .C h * .X) ^ 2 * (.C (d^2) * cp d t + 2 * (cp d t).derivative) +
        .C h * (1 + .C h * .X) * cp d t else cp d t := by
    split_ifs
    --> h✝ : b  ⊢ ∑ x, … x • cp d (… x) = …
    · simp only [Fin.sum_univ_five, Matrix.cons_val, cp_succ, cp_deriv, Polynomial.smul_eq_C_mul, map_add, map_mul, map_pow,
        map_natCast, map_ofNat, map_one, Nat.add_sub_cancel, Nat.cast_add, Nat.cast_one]
      linear_combination (2 * .C h + .C h ^ 2 * .X) * cp_pred d t
    --> h✝ : ¬b  ⊢ ∑ x, ![0, 0, 1, 0, 0] x • cp d (![t + 1 + 1, t + 1, t, t - 1, t - 1 - 1] x) = cp d t
    · simp [Fin.sum_univ_five]
  simp only [pe]
  simp only [Fin.sum_univ_three, Fin.prod_univ_three, Polynomial.derivative_mul, Fin.reduceEq, if_true, if_false, map_add]
  ring

theorem coef_sum (E : ℕ → ℝ) (n i : ℕ) (x : ℝ) : ∑ t ∈ range n, E t * qm_gauss_coefficient t i x =
    ∑ d ∈ range (min (i+1) (n-i)), E (i+d) * qm_gauss_coefficient (i+d) i x := by
  rw [show min (i+1) (n-i) = min (2*i+1) n - i by omega, ← sum_Ico_eq_sum_range (fun t => E t * qm_gauss_coefficient t i x)]
  --> ⊢ … = ∑ k ∈ Ico i (min (2 * i + 1) n), E k * qm_gauss_coefficient k i x
  refine (sum_subset (fun t => by simp) fun t a b => ?_).symm
  --> t : ℕ;  a : t ∈ range n;  b : t ∉ Ico i (min (2 * i + 1) n)  ⊢ E t * qm_gauss_coefficient t i x = 0
  rw [coefficient_eq_zero (by simp at a b; omega), mul_zero]

theorem conv_sum (E E' c : ℕ → ℝ) (n m : ℕ) : ∑ t ∈ range n, ∑ u ∈ range m, E t * E' u * c (t+u) =
    ∑ u ∈ range (n+m-1), (∑ t ∈ range (min (u+1) n - (u+1-m)), E (u+1-m+t) * E' (u-(u+1-m+t))) * c u := by
  simp only [sum_mul, sum_sigma']
  --> ⊢ ∑ x ∈ (range n).sigma fun a => range m, E x.fst * E' x.snd * c (x.fst + x.snd) = ∑ x ∈ (range (n + m - 1)).sigma fun a => range (min (a + 1) n - (a + 1 - m)), E (x.fst + 1 - m + x.snd) * E' (x.fst - (x.fst + 1 - m + x.snd)) * c x.fst
  refine sum_nbij' (fun x => ⟨x.1+x.2, x.1-(x.1+x.2+1-m)⟩) (fun x => ⟨x.1+1-m+x.2, x.1-(x.1+1-m+x.2)⟩) ?_ ?_ ?_ ?_ ?_
  --> ⊢ ∀ a ∈ (range n).sigma fun a => range m, ⟨a.fst + a.snd, a.fst - (a.fst + a.snd + 1 - m)⟩ ∈ …
  iterate 4 (rintro ⟨a, b⟩; simp; omega)
  rintro ⟨a, b⟩ h
  --> a b : ℕ;  h : ⟨a, b⟩ ∈ (range n).sigma fun a => range m  ⊢ (long)
  simp at h
  --> h : a < n ∧ b < m  ⊢ (long)
  dsimp only
  --> ⊢ E a * E' b * c (a + b) = E (a + b + 1 - m + (a - (a + b + 1 - m))) * E' (a + b - (a + b + 1 - m + (a - (a + b + 1 - m)))) * c (a + b)
  congr 3 <;> omega

end QM
end
end

-- Module Integ
def Integ.Facts : Prop :=
  (∀ «r» : ℕ, «r» < (Numerics.«sz» (7 : ℕ)) → (∀ «k» : ℕ, «k» < (3 : ℕ) → (((Numerics.«q_s» (Numerics.«a_q» (Numerics.«r_a» «r» «k»))) = (Numerics.«psh» (Numerics.«r_u» «r»))) ∧ (((Numerics.«q_t» (Numerics.«a_q» (Numerics.«r_a» «r» «k»))) = (Numerics.«psh» (Numerics.«r_v» «r»))) ∧ (((Numerics.«a_i» (Numerics.«r_a» «r» «k»)) = (Numerics.«pl» (Numerics.«r_u» «r») «k»)) ∧ ((Numerics.«a_j» (Numerics.«r_a» «r» «k»)) = (Numerics.«pl» (Numerics.«r_v» «r») «k»))))))) ∧
  True
section
noncomputable section
namespace QM
open Real Finset HermiteGaussian Gaussian Numerics

theorem ex_pos (s : ℕ) : 0 < ex s := lt_max_of_lt_right (by norm_num)
theorem ex_add (s t : ℕ) : 0 < ex s + ex t := add_pos (ex_pos s) (ex_pos t)
theorem ite_one {P : Prop} [Decidable P] : ((if P then 1 else 0 : ℕ) = 1) ↔ P := by simp
theorem memo {P : Prop} [Decidable P] {a b : ℝ} (h : P → a = b) : (if P then a else b) = b := by simpa using h

theorem pshift_eq (s t k : ℕ) : pshift s t k = ex t * (cen (shc t) k - cen (shc s) k) / (ex s + ex t) :=
  memo fun h => by simp [h]

theorem Et_eq (n k : ℕ) : Et n k = Ed (e_s (n/8)) (e_t (n/8)) k (e_l n/512) (e_l n/32%16) (e_l n%32) := by
  induction n using Nat.strong_induction_on with | _ n ih => ?_
  --> ih : ∀ m < n, Et m k = Ed (e_s (m / 8)) (e_t (m / 8)) k (e_l m / 512) (e_l m / 32 % 16) (e_l m % 32)
  have g (s t a b v : ℕ) : (if a + b < v then ((0:ℕ):ℝ) else if epos s t a b v < n then
      if eok (epos s t a b v) s t a b v = 1 then Et (epos s t a b v) k else Ed s t k a b v else Ed s t k a b v) = Ed s t k a b v := by
    split_ifs with h h1 h2
    --> h : a + b < v  ⊢ ↑0 = Ed s t k a b v
    · simp [Ed, qm_product_eq_zero h]
    --> h : ¬a + b < v;  h1 : epos s t a b v < n;  h2 : eok (epos s t a b v) s t a b v = 1
    --> ⊢ Et (epos s t a b v) k = Ed s t k a b v
    · obtain ⟨a, b, c, d, e⟩ := ite_one.1 h2
      --> h : ¬a✝ + b✝ < v;  h1 : epos s t a✝ b✝ v < n;  h2 : eok (epos s t a✝ b✝ v) s t a✝ b✝ v = 1
      --> a : e_s (epos s t a✝ b✝ v / 8) = s;  b : e_t (epos s t a✝ b✝ v / 8) = t
      --> c : e_l (epos s t a✝ b✝ v) / 512 = a✝;  d : e_l (epos s t a✝ b✝ v) / 32 % 16 = b✝
      --> e : e_l (epos s t a✝ b✝ v) % 32 = v  ⊢ Et (epos s t a✝ b✝ v) k = Ed s t k a✝ b✝ v
      rw [ih _ h1, a, b, c, d, e]
    --> h : ¬a + b < v;  h1 : epos s t a b v < n;  h2 : ¬eok (epos s t a b v) s t a b v = 1
    --> ⊢ Ed s t k a b v = Ed s t k a b v
    all_goals rfl
  rw [Et]
  simp only [Nat.cast_zero] at g ⊢
  --> g : ∀ (s t a b v : ℕ), (if a + b < v then 0 else …) = Ed s t k a b v  ⊢ (long)
  simp only [g]
  generalize e_s _ = s, e_t _ = t, e_l n/512 = i, e_l n/32%16 = j, e_l n%32 = u
  --> s t i j u : ℕ
  --> ⊢ (if i > 0 then (if u = 0 then 0 else phalf s t * Ed s t k (i - 1) j (u - 1)) + pshift s t k * Ed s t k (i - 1) j u + ↑(u + 1) * Ed s t k (i - 1) j (u + 1) else if j > 0 then (if u = 0 then 0 else phalf s t * Ed s t k 0 (j - 1) (u - 1)) + pshift t s k * Ed s t k 0 (j - 1) u + ↑(u + 1) * Ed s t k 0 (j - 1) (u + 1) else Ed s t k i j u) = Ed s t k i j u
  rcases i with _|i
  --> ⊢ (if 0 > 0 then (if u = 0 then 0 else phalf s t * Ed s t k (0 - 1) j (u - 1)) + pshift s t k * Ed s t k (0 - 1) j u + ↑(u + 1) * Ed s t k (0 - 1) j (u + 1) else if j > 0 then … else Ed s t k 0 j u) = Ed s t k 0 j u
  · rcases j with _|j
    --> ⊢ (if 0 > 0 then (if u = 0 then 0 else phalf s t * Ed s t k (0 - 1) 0 (u - 1)) + pshift s t k * Ed s t k (0 - 1) 0 u + ↑(u + 1) * Ed s t k (0 - 1) 0 (u + 1) else if 0 > 0 then (if u = 0 then 0 else phalf s t * Ed s t k 0 (0 - 1) (u - 1)) + pshift t s k * Ed s t k 0 (0 - 1) u + ↑(u + 1) * Ed s t k 0 (0 - 1) (u + 1) else Ed s t k 0 0 u) = Ed s t k 0 0 u
    · simp
    --> ⊢ (if 0 > 0 then (if u = 0 then 0 else phalf s t * Ed s t k (0 - 1) (j + 1) (u - 1)) + pshift s t k * Ed s t k (0 - 1) (j + 1) u + ↑(u + 1) * Ed s t k (0 - 1) (j + 1) (u + 1) else if j + 1 > 0 then (if u = 0 then 0 else phalf s t * Ed s t k 0 (j + 1 - 1) (u - 1)) + pshift t s k * Ed s t k 0 (j + 1 - 1) u + ↑(u + 1) * Ed s t k 0 (j + 1 - 1) (u + 1) else Ed s t k 0 (j + 1) u) = Ed s t k 0 (j + 1) u
    · simp [Ed, qm_product, expansion_right, raise, pshift_eq, phalf, add_comm (ex t)]
      split_ifs <;> ring
  --> ⊢ (if i + 1 > 0 then (if u = 0 then 0 else phalf s t * Ed s t k (i + 1 - 1) j (u - 1)) + pshift s t k * Ed s t k (i + 1 - 1) j u + ↑(u + 1) * Ed s t k (i + 1 - 1) j (u + 1) else if j > 0 then … else Ed s t k (i + 1) j u) = Ed s t k (i + 1) j u
  · simp [Ed, qm_product, expansion_left, raise, pshift_eq, phalf]
    split_ifs <;> ring

theorem E0_eq (s t k i j u : ℕ) : E0 s t k i j u = Ed s t k i j u := by
  simp only [E0]
  --> ⊢ (if i + j < u then 0 else if eok (epos s t i j u) s t i j u = 1 then Et (epos s t i j u) k else Ed s t k i j u) = Ed s t k i j u
  split_ifs with h h2
  --> h : i + j < u  ⊢ 0 = Ed s t k i j u
  · simp [Ed, qm_product_eq_zero h]
  --> h : ¬i + j < u;  h2 : eok (epos s t i j u) s t i j u = 1  ⊢ Et (epos s t i j u) k = Ed s t k i j u
  · obtain ⟨a, b, c, d, e⟩ := ite_one.1 h2
    --> a : e_s (epos s t i j u / 8) = s;  b : e_t (epos s t i j u / 8) = t
    --> c : e_l (epos s t i j u) / 512 = i;  d : e_l (epos s t i j u) / 32 % 16 = j
    --> e : e_l (epos s t i j u) % 32 = u
    rw [Et_eq, a, b, c, d, e]
  --> h : ¬i + j < u;  h2 : ¬eok (epos s t i j u) s t i j u = 1  ⊢ Ed s t k i j u = Ed s t k i j u
  · rfl

def lin (s k i : ℕ) := line (ex s) (cen (shc s) k) i
def dd (s k c : ℕ) (f : ℕ → ℝ) (i : ℕ) : ℝ :=
  if k = c then ex s * (4 * ex s * f (i+2) - (4*i+2) * f i) + i * (i-1) * f (i-2) else f i

theorem dd_sum {s k c i N : ℕ} {f w : ℕ → ℝ} {E : ℕ → ℕ → ℝ} {z : ℝ}
    (h : ∀ j ≤ i + (if k = c then 2 else 0), f j * z = ∑ u ∈ range N, E j u * w u) :
    dd s k c f i * z = ∑ u ∈ range N, dd s k c (E · u) i * w u := by
  unfold dd
  --> ⊢ (if k = c then ex s * (4 * ex s * f (i + 2) - (4 * ↑i + 2) * f i) + ↑i * (↑i - 1) * f (i - 2) else f i) * z = ∑ u ∈ range N, (if k = c then ex s * (4 * ex s * (fun x => E x u) (i + 2) - (4 * ↑i + 2) * (fun x => E x u) i) + ↑i * (↑i - 1) * (fun x => E x u) (i - 2) else (fun x => E x u) i) * w u
  split_ifs at h ⊢
  --> h✝ : k = c;  h : ∀ j ≤ i + 2, f j * z = ∑ u ∈ range N, E j u * w u
  --> ⊢ (… + ↑i * (↑i - 1) * f (i - 2)) * z = ∑ x ∈ range N, (ex s * (4 * ex s * (fun x_1 => E x_1 x) (i + 2) - (4 * ↑i + 2) * (fun x_1 => E x_1 x) i) + ↑i * (↑i - 1) * (fun x_1 => E x_1 x) (i - 2)) * w x
  · simp only [add_mul _ _ (w _), sub_mul _ _ (w _), mul_assoc _ _ (w _), sum_add_distrib, sum_sub_distrib, ← mul_sum]
    --> ⊢ … = ex s * (4 * ex s * ∑ i_1 ∈ range N, E (i + 2) i_1 * w i_1 - (4 * ↑i + 2) * ∑ i_1 ∈ range N, E i i_1 * w i_1) + ↑i * (↑i - 1) * ∑ i_1 ∈ range N, E (i - 2) i_1 * w i_1
    rw [← h _ (by omega), ← h _ (by omega), ← h _ (by omega)]; /-> ⊢ … = ex s * (4 * ex s * (f (i + 2) * z) - (4 * ↑i + 2) * (f i * z)) + ↑i * (↑i - 1) * (f (i - 2) * z) -/ ring
  --> h✝ : ¬k = c;  h : ∀ j ≤ i + 0, f j * z = ∑ u ∈ range N, E j u * w u
  --> ⊢ f i * z = ∑ x ∈ range N, (fun x_1 => E x_1 x) i * w x
  · exact h _ (by omega)

theorem small_two (i : ℕ) (z : ℝ) : (if i < 2 then 0 else (i:ℝ) * (i-1:ℕ) * z) = i * (i-1) * z := by
  rcases i with _|_|i <;> simp

theorem pmid_comm (s t k : ℕ) : pmid s t k = pmid t s k := by simp only [pmid, add_comm]

theorem E3_rep (s t k i c j e : ℕ) (x : ℝ) : dd s k c (lin s k · x) i * dd t k e (lin t k · x) j =
    ∑ u ∈ range (i + (if k = c then 2 else 0) + j + (if k = e then 2 else 0) + 1), E3 s t k i c j e u * D u (ex s + ex t) (pmid s t k - x) := by
  have b (s t i j N) (h : i + j < N) : lin s k i x * lin t k j x = ∑ u ∈ range N, E0 s t k i j u * D u (ex s + ex t) (pmid s t k - x) := by
    simp only [lin, line_mul (ex_add s t).ne', E0_eq]
    --> ⊢ ∑ t_1 ∈ range (i + j + 1), qm_product (ex s) (cen (shc s) k) i (ex t) (cen (shc t) k) j t_1 * D t_1 (ex s + ex t) ((ex s * cen (shc s) k + ex t * cen (shc t) k) / (ex s + ex t) - x) = ∑ x_1 ∈ range N, Ed s t k i j x_1 * D x_1 (ex s + ex t) (pmid s t k - x)
    exact sum_subset (range_mono h) fun u _ h => by rw [qm_product_eq_zero (by simpa using h), zero_mul]
  have e2 (j u) : E2 s t k i c j u = dd s k c (E1 s t k · j u) i := by
    simp only [E2, dd]; push_cast; /-> ⊢ (if k = c then ex s * (4 * ex s * E1 s t k (i + 2) j u - (4 * ↑i + 2) * E1 s t k i j u) + if i < 2 then 0 else ↑i * ↑(i - 1) * E1 s t k (i - 2) j u else E1 s t k i j u) = if k = c then ex s * (4 * ex s * E1 s t k (i + 2) j u - (4 * ↑i + 2) * E1 s t k i j u) + ↑i * (↑i - 1) * E1 s t k (i - 2) j u else E1 s t k i j u -/ rw [small_two]
  have e3 (u) : E3 s t k i c j e u = dd t k e (E2 s t k i c · u) j := by
    simp only [E3, dd]; push_cast; /-> ⊢ (if k = e then ex t * (4 * ex t * E2 s t k i c (j + 2) u - (4 * ↑j + 2) * E2 s t k i c j u) + if j < 2 then 0 else ↑j * ↑(j - 1) * E2 s t k i c (j - 2) u else E2 s t k i c j u) = if k = e then ex t * (4 * ex t * E2 s t k i c (j + 2) u - (4 * ↑j + 2) * E2 s t k i c j u) + ↑j * (↑j - 1) * E2 s t k i c (j - 2) u else E2 s t k i c j u -/ rw [small_two]
  simp only [e3, e2]
  --> ⊢ … = ∑ x_1 ∈ …, dd t k e (fun x => dd s k c (fun x_2 => E1 s t k x_2 x x_1) i) j * D x_1 (ex s + ex t) (pmid s t k - x)
  rw [mul_comm]
  --> ⊢ … * dd s k c (fun x_1 => lin s k x_1 x) i = …
  refine dd_sum fun j' hj => ?_
  --> j' : ℕ;  hj : j' ≤ j + if k = e then 2 else 0
  --> ⊢ lin t k j' x * … = ∑ u ∈ …, dd s k c (fun x => E1 s t k x j' u) i * D u (ex s + ex t) (pmid s t k - x)
  rw [mul_comm]
  --> ⊢ … * lin t k j' x = …
  refine dd_sum fun i' hi => ?_
  --> i' : ℕ;  hi : i' ≤ i + if k = c then 2 else 0
  --> ⊢ lin s k i' x * lin t k j' x = ∑ u ∈ …, E1 s t k i' j' u * D u (ex s + ex t) (pmid s t k - x)
  by_cases h : t ≤ s <;> simp only [E1, h, if_true, if_false]
  --> h : t ≤ s
  --> ⊢ lin s k i' x * lin t k j' x = ∑ x_1 ∈ …, E0 s t k i' j' x_1 * D x_1 (ex s + ex t) (pmid s t k - x)
  · exact b _ _ _ _ _ (by omega)
  --> h : ¬t ≤ s
  --> ⊢ lin s k i' x * lin t k j' x = ∑ x_1 ∈ …, E0 t s k j' i' x_1 * D x_1 (ex s + ex t) (pmid s t k - x)
  · rw [mul_comm, pmid_comm, add_comm (ex s)]; /-> ⊢ lin t k j' x * lin s k i' x = ∑ x_1 ∈ …, E0 t s k j' i' x_1 * D x_1 (ex t + ex s) (pmid t s k - x) -/ exact b _ _ _ _ _ (by omega)

def pt3 (f : ℕ → ℝ) : Space := .toLp 2 fun k => f k
def ctr (B : ℕ) : Space := pt3 (cen B)
def pf (m c : ℕ) (x : Space) : ℝ := ∏ k : Fin 3, dd (psh m) k c (lin (psh m) k · (x k)) (pl m k)
def prim (m : ℕ) : Space → ℝ := gto (ex (psh m)) (ctr (shc (psh m))) fun k => pl m k

theorem pf_three (m : ℕ) : pf m 3 = prim m := by
  ext x; /-> x : Space  ⊢ pf m 3 x = prim m x -/ simp [prim, pf, gto_eq_prod, Fin.prod_univ_three, dd, lin, ctr, pt3]

theorem pf_eq (m : ℕ) (c : Fin 3) : pf m c = fun x =>
    pl m c * (pl m c - 1 : ℝ) * gto (ex (psh m)) (ctr (shc (psh m))) (Function.update (fun k => pl m k) c (pl m c - 2)) x -
    2 * ex (psh m) * (2 * pl m c + 1) * prim m x +
    4 * ex (psh m) ^ 2 * gto (ex (psh m)) (ctr (shc (psh m))) (Function.update (fun k => pl m k) c (pl m c + 2)) x := by
  ext x
  --> x : Space  ⊢ pf m (↑c) x = …
  simp only [prim, pf, gto_eq_prod, Fin.prod_univ_three]
  fin_cases c <;> simp [dd, lin, ctr, pt3] <;> ring

theorem lap_prim (m : ℕ) (x : Space) : lap (prim m) x = ∑ c : Fin 3, pf m c x := by
  simp only [pf_eq, prim, lap_gto]

@[fun_prop] theorem trial_prim (m : ℕ) : Trial (prim m) := by have := ex_pos (psh m); unfold prim; /-> this : 0 < ex (psh m)  ⊢ Trial (gto (ex (psh m)) (ctr (shc (psh m))) fun k => pl m ↑k) -/ fun_prop (disch := assumption)
@[fun_prop] theorem rapid_prim (m : ℕ) : Rapid (prim m) := (trial_prim m).rapid
theorem trial_pd_prim (m : ℕ) (k : Fin 3) : Trial (pd (unit k) (prim m)) := by
  have := ex_pos (psh m); unfold prim; /-> this : 0 < ex (psh m)  ⊢ Trial (pd (unit k) (gto (ex (psh m)) (ctr (shc (psh m))) fun k => pl m ↑k)) -/ fun_prop (disch := assumption)
@[fun_prop] theorem rapid_pf (m : ℕ) (c : Fin 3) : Rapid (pf m c) := by
  have := ex_pos (psh m); rw [pf_eq]; apply Trial.rapid; /-> this : 0 < ex (psh m)  ⊢ Trial fun x => ↑(pl m ↑c) * (↑(pl m ↑c) - 1) * gto (ex (psh m)) (ctr (shc (psh m))) (Function.update (fun k => pl m ↑k) c (pl m ↑c - 2)) x - 2 * ex (psh m) * (2 * ↑(pl m ↑c) + 1) * prim m x + 4 * ex (psh m) ^ 2 * gto (ex (psh m)) (ctr (shc (psh m))) (Function.update (fun k => pl m ↑k) c (pl m ↑c + 2)) x -/ fun_prop (disch := assumption)

theorem hco_eq (i d : ℕ) (x : ℝ) : hco i d x = qm_gauss_coefficient (i+d) i x := by
  have a (i) : qm_gauss_coefficient i i 1 = 1 := by
    induction i with
    --> ⊢ qm_gauss_coefficient 0 0 1 = 1
    | zero => rw [qm_gauss_coefficient]; /-> ⊢ (if 0 < 0 ∨ 2 * 0 < 0 then 0 else if 0 = 0 then 1 else 1 * qm_gauss_coefficient (0 - 1) (0 - 1) 1 + ↑(0 - 1) * qm_gauss_coefficient (0 - 2) (0 - 1) 1) = 1 -/ simp
    | succ i ih =>
      --> ih : qm_gauss_coefficient i i 1 = 1  ⊢ qm_gauss_coefficient (i + 1) (i + 1) 1 = 1
      rw [coefficient_succ, ih]
      --> ⊢ 1 * 1 + ↑i * qm_gauss_coefficient (i - 1) i 1 = 1
      rcases i with _|i <;> simp [coefficient_eq_zero]
  rw [coef_pow, show 2*i-(i+d) = i-d by omega]
  --> ⊢ hco i d x = qm_gauss_coefficient (i + d) i 1 * x ^ (i - d)
  simp only [hco, hcc]
  --> ⊢ (if d = 0 then if i = 1 then x else x ^ i else if d = i then qm_gauss_coefficient (i + d) i 1 else …) = qm_gauss_coefficient (i + d) i 1 * x ^ (i - d)
  split_ifs <;> simp_all

theorem pok_eq {s t : ℕ} (h : pok s t = 1) (f : ℕ → ℕ → ℝ) (c : f t s = f s t) : f (p_s (p_id s t)) (p_t (p_id s t)) = f s t := by
  rcases ite_one.1 h with ⟨a, b⟩ | ⟨a, b⟩ <;> simp only [a, b, c]

theorem FCm_eq (s t B n : ℕ) : FCm s t B n = FCo (ex s + ex t) (pdist s t B) n := by
  refine memo fun ⟨a, b⟩ => ?_
  --> x✝ : pok s t = 1 ∧ n ≤ ptop (p_id s t) + 6;  a : pok s t = 1;  b : n ≤ ptop (p_id s t) + 6
  --> ⊢ FCt (p_id s t) B n = FC (ex s + ex t) (pdist s t B) n
  rw [← pok_eq a (fun s t => FC (ex s + ex t) (pdist s t B) n) (by simp only [pdist, pmid_comm t, add_comm])]
  --> ⊢ FCt (p_id s t) B n = FC (ex (p_s (p_id s t)) + ex (p_t (p_id s t))) (pdist (p_s (p_id s t)) (p_t (p_id s t)) B) n
  simp only [FCt, b, if_true, FCtop, Btop, boys_down b, FC]
  rw [memo fun h => by rw [h]]

theorem FRm_eq (s t B n : ℕ) : FRm s t B n = FRo (1 / (2 * (ex s + ex t))) (pdist s t B) (FCo (ex s + ex t) (pdist s t B)) n := by
  refine (memo fun ⟨a, b⟩ => ?_).trans (by simp [FRd, FRc, FRo, FCm_eq, phalf])
  --> x✝ : pok s t = 1 ∧ n ≤ ptop (p_id s t) + 4;  a : pok s t = 1;  b : n ≤ ptop (p_id s t) + 4
  --> ⊢ FRt (p_id s t) B n = FRd s t B n
  simp only [FRt, b, if_true]
  --> ⊢ FRd (p_s (p_id s t)) (p_t (p_id s t)) B n = FRd s t B n
  exact pok_eq a (FRd · · B n) (by simp only [FRd, FCm_eq, phalf, pdist, pmid_comm t, add_comm])

theorem sum_three (f : ℕ → ℝ) : ∑ k : Fin 3, f k = ∑ k ∈ range 3, f k := Fin.sum_univ_eq_sum_range f 3

theorem ev1_gen {K F} (h : HasF K F) (w B m c n e : ℕ)
    (hF : ∀ s t v, (if w = 0 then FCm s t B v else FRm s t B v) = F (ex s + ex t) (pdist s t B) v) :
    ev1 w B m c n e = ∫ x, K (x - ctr B) * (pf m c x * pf n e x) := by
  simp only [pf, ← prod_mul_distrib]
  --> ⊢ ev1 w B m c n e = ∫ (x : Space), K (x - ctr B) * ∏ x_1, dd (psh m) (↑x_1) c (fun x_2 => lin (psh m) (↑x_1) x_2 (x.ofLp x_1)) (pl m ↑x_1) * dd (psh n) (↑x_1) e (fun x_2 => lin (psh n) (↑x_1) x_2 (x.ofLp x_1)) (pl n ↑x_1)
  rw [(h.one (ex_add (psh m) (psh n)) (P := pt3 (pmid (psh m) (psh n))) (ctr B) (m := fun _ t => t)
    fun k => E3_rep (psh m) (psh n) k (pl m k) c (pl n k) e).2, lam_tri _ _ (fun k => evn m c n e k)]
  · have g (k i) : evG B m c n e k i = ∑ t ∈ range (evn m c n e k), E3 (psh m) (psh n) k (pl m k) c (pl n k) e t *
        qm_gauss_coefficient t i (pmid (psh m) (psh n) k - cen B k) := by
      simp only [coef_sum, ← hco_eq]
      --> ⊢ evG B m c n e k i = ∑ x ∈ range (min (i + 1) (evn m c n e k - i)), E3 (psh m) (psh n) k (pl m k) c (pl n k) e (i + x) * hco i x (pmid (psh m) (psh n) k - cen B k)
      exact memo fun h => by simp [h, evn, hco]
    simp only [ev1, hF, g, Polynomial.finsetSum_coeff, Polynomial.coeff_smul, cp_coeff, smul_eq_mul, pdist, ← sum_three]
    rfl
  --> ⊢ ∀ (k : Fin 3) (i : ℕ), evn m c n e ↑k ≤ i → (∑ t ∈ range (((pl m ↑k + if ↑k = c then 2 else 0) + pl n ↑k + if ↑k = e then 2 else 0) + 1), E3 (psh m) (psh n) (↑k) (pl m ↑k) c (pl n ↑k) e t • cp ((pt3 (pmid (psh m) (psh n))).ofLp k - (ctr B).ofLp k) t).coeff i = 0
  · intro k i hi
    --> k : Fin 3;  i : ℕ;  hi : evn m c n e ↑k ≤ i
    simp only [Polynomial.finsetSum_coeff, Polynomial.coeff_smul, cp_coeff]
    --> ⊢ ∑ x ∈ …, E3 (psh m) (psh n) (↑k) (pl m ↑k) c (pl n ↑k) e x • qm_gauss_coefficient x i … = 0
    exact sum_eq_zero fun t ht => by rw [coefficient_eq_zero (.inl ((mem_range.1 ht).trans_le hi)), smul_zero]

theorem ev1_zero (B m c n e : ℕ) : ev1 0 B m c n e = ∫ x, 1 / ‖x - ctr B‖ * (pf m c x * pf n e x) :=
  ev1_gen hasF_coulomb _ _ _ _ _ _ (by simp [FCm_eq])
theorem ev1_one (B m c n e : ℕ) : ev1 1 B m c n e = ∫ x, ‖x - ctr B‖ * (pf m c x * pf n e x) :=
  ev1_gen hasF_norm _ _ _ _ _ _ (by simp [FRm_eq])

theorem gv1_eq (g m c n : ℕ) : gv1 g m c n = ∫ x, exp (-gex g * ‖x - pt3 (gce g)‖ ^ 2) * (pf m c x * prim n x) := by
  have hg : 0 ≤ gex g := by unfold gex; /-> ⊢ 0 ≤ if g = 0 then 0 else if g < 5 then 2e-3 else 4e-3 -/ split_ifs <;> norm_num
  have d (s t k u) : Dm s t g k u = √(π / (ex s + ex t + gex g)) *
      D u ((ex s + ex t) * gex g / (ex s + ex t + gex g)) (pmid s t k - gce g k) := memo fun ⟨a, b⟩ => by
    --> s t k u : ℕ;  x✝ : pok s t = 1 ∧ u ≤ dtop (p_id s t);  a : pok s t = 1;  b : u ≤ dtop (p_id s t)
    --> ⊢ Dt (p_id s t) g k u = Dd s t g k u
    simp only [Dt, b, if_true]
    --> ⊢ Dd (p_s (p_id s t)) (p_t (p_id s t)) g k u = Dd s t g k u
    exact pok_eq a (Dd · · g k u) (by simp only [Dd, pmid_comm t, add_comm (ex t)])
  have r (k) (E : ℕ → ℝ) : ∑ u ∈ range (if g = 0 then 1 else evn m c n 3 k), E u * Dm (psh m) (psh n) g k u =
      ∑ u ∈ range (evn m c n 3 k), E u * Dm (psh m) (psh n) g k u := by
    split_ifs with h
    --> h : g = 0
    --> ⊢ ∑ x ∈ range 1, E x * Dm (psh m) (psh n) g k x = ∑ x ∈ range (evn m c n 3 k), E x * Dm (psh m) (psh n) g k x
    · rw [evn, sum_range_succ' _ (_ + _)]; simp only [d]; simp [D_succ, h, gex]
    --> h : ¬g = 0
    --> ⊢ ∑ x ∈ range (evn m c n 3 k), E x * Dm (psh m) (psh n) g k x = ∑ x ∈ range (evn m c n 3 k), E x * Dm (psh m) (psh n) g k x
    · rfl
  simp only [← pf_three, pf, ← prod_mul_distrib, gv1, r, prod_lines (P := pt3 (pmid (psh m) (psh n))) (m := fun _ t => t)
    fun k => E3_rep (psh m) (psh n) k (pl m k) c (pl n k) 3, mul_sum, mul_left_comm (exp _)]
  --> ⊢ ∏ x ∈ range 3, ∑ u ∈ range (evn m c n 3 x), E3 (psh m) (psh n) x (pl m x) c (pl n x) 3 u * Dm (psh m) (psh n) g x u = ∫ (x : Space), ∑ x_1 ∈ Fintype.piFinset fun k => range (((pl m ↑k + if ↑k = c then 2 else 0) + pl n ↑k + if ↑k = 3 then 2 else 0) + 1), (∏ k, E3 (psh m) (psh n) (↑k) (pl m ↑k) c (pl n ↑k) 3 (x_1 k)) * (… * hermiteGauss (ex (psh m) + ex (psh n)) (fun k => x_1 k) (pt3 (pmid (psh m) (psh n)) - x))
  rw [integral_finsetSum _ fun _ _ => ((hasF_gauss hg).int (ex_add _ _) _ _ _).const_mul _, prod_range, prod_univ_sum]
  --> ⊢ ∑ x ∈ Fintype.piFinset fun i => range (evn m c n 3 ↑i), ∏ i, E3 (psh m) (psh n) (↑i) (pl m ↑i) c (pl n ↑i) 3 (x i) * Dm (psh m) (psh n) g (↑i) (x i) = ∑ i ∈ …, ∫ (a : Space), (∏ k, E3 (psh m) (psh n) (↑k) (pl m ↑k) c (pl n ↑k) 3 (i k)) * (rexp (-gex g * ‖a - pt3 (gce g)‖ ^ 2) * hermiteGauss (ex (psh m) + ex (psh n)) (fun k => i k) (pt3 (pmid (psh m) (psh n)) - a))
  simp only [integral_const_mul, hermiteGauss_gaussian (ex_add _ _) hg]
  --> ⊢ … = ∑ x ∈ …, (∏ k, E3 (psh m) (psh n) (↑k) (pl m ↑k) c (pl n ↑k) 3 (x k)) * (√(π / (ex (psh m) + ex (psh n) + gex g)) ^ 3 * hermiteGauss ((ex (psh m) + ex (psh n)) * gex g / (ex (psh m) + ex (psh n) + gex g)) (fun k => x k) (pt3 (pmid (psh m) (psh n)) - pt3 (gce g)))
  simp only [hermiteGauss_eq_prod, d, prod_mul_distrib, Fin.prod_const]
  rfl

def Kf (x : Space) : ℝ := ∑ g ∈ range 26, Kc g * exp (-|Kg g| * ‖x‖ ^ 2)
def ker (w : ℕ) : Space → ℝ := if w = 0 then Kf else fun x => 1 / ‖x‖

theorem hasF_ker (w : ℕ) : HasF (ker w) (F2k w) := by
  unfold ker F2k
  --> ⊢ HasF (if w = 0 then Kf else fun x => 1 / ‖x‖) fun p d n => if w = 0 then ∑ g ∈ range 26, Kc g * FG |Kg g| p d n else FC p d n
  split_ifs
  --> h✝ : w = 0  ⊢ HasF Kf fun p d n => ∑ g ∈ range 26, Kc g * FG |Kg g| p d n
  · exact HasF.sum _ _ fun g => hasF_gauss (abs_nonneg _)
  --> h✝ : ¬w = 0  ⊢ HasF (fun x => 1 / ‖x‖) fun p d n => FC p d n
  · exact hasF_coulomb

def two (K ρ σ : Space → ℝ) : ℝ := ∫ x, ∫ y, ρ x * σ y * K (x - y)

theorem two_comm (w : ℕ) {ρ σ : Space → ℝ} (hρ : Rapid ρ) (hσ : Rapid σ) : two (ker w) ρ σ = two (ker w) σ ρ := by
  have e (x y : Space) : ker w (x - y) = ker w (y - x) := by unfold ker; /-> ⊢ (if w = 0 then Kf else fun x => 1 / ‖x‖) (x - y) = (if w = 0 then Kf else fun x => 1 / ‖x‖) (y - x) -/ split_ifs <;> simp only [Kf, norm_sub_rev x]
  unfold two
  --> ⊢ ∫ (x : Space) (y : Space), ρ x * σ y * ker w (x - y) = ∫ (x : Space) (y : Space), σ x * ρ y * ker w (x - y)
  rw [integral_integral_swap]
  --> ⊢ ∫ (y : Space) (x : Space), ρ x * σ y * ker w (x - y) = ∫ (x : Space) (y : Space), σ x * ρ y * ker w (x - y)
  · congr 1; ext x; congr 1; ext y; rw [e]; /-> x y : Space  ⊢ ρ y * σ x * ker w (x - y) = σ x * ρ y * ker w (x - y) -/ ring
  --> ⊢ Integrable (Function.uncurry fun x y => ρ x * σ y * ker w (x - y)) (volume.prod volume)
  · simpa only [mul_comm (ker w _), Function.uncurry_def] using integrable_pair (hasF_ker w).w hρ hσ

theorem eri_eq (H : Integ.Facts) {r s w m n m' n' : ℕ} (hr : rok r w m n = 1) (hs : rok s w m' n' = 1) :
    eri r s = two (ker w) (fun x => prim m x * prim n x) fun x => prim m' x * prim n' x := by
  have pr {r m n} (h : rok r w m n = 1) (x) : prim m x * prim n x = prim (r_u r) x * prim (r_v r) x := by
    rcases (ite_one.1 h).2.2 with ⟨a, b⟩ | ⟨a, b⟩ <;> simp only [a, b, mul_comm]
  have Hr := H.1 r (ite_one.1 hr).1
  --> Hr : ∀ k < 3, q_s (a_q (r_a r k)) = psh (r_u r) ∧ q_t (a_q (r_a r k)) = psh (r_v r) ∧ a_i (r_a r k) = pl (r_u r) k ∧ a_j (r_a r k) = pl (r_v r) k
  have Hs := H.1 s (ite_one.1 hs).1
  --> Hs : ∀ k < 3, q_s (a_q (r_a s k)) = psh (r_u s) ∧ q_t (a_q (r_a s k)) = psh (r_v s) ∧ a_i (r_a s k) = pl (r_u s) k ∧ a_j (r_a s k) = pl (r_v s) k
  have hw : q_k _ = w := (ite_one.1 hr).2.1
  --> hw : q_k (a_q (r_a r 2)) = w
  have f (q r i) : F2m q r i = F2d q r i := memo fun h => by
    --> hr : rok r✝ w m n = 1
    --> Hr : ∀ k < 3, q_s (a_q (r_a r✝ k)) = psh (r_u r✝) ∧ q_t (a_q (r_a r✝ k)) = psh (r_v r✝) ∧ a_i (r_a r✝ k) = pl (r_u r✝) k ∧ a_j (r_a r✝ k) = pl (r_v r✝) k
    --> hw : q_k (a_q (r_a r✝ 2)) = w;  q i : ℕ;  h : qok (qpos q r + i) q r i = 1
    --> ⊢ F2t (qpos q r + i) = F2d q r i
    obtain ⟨a, b, c⟩ := ite_one.1 h; /-> a : d_a (qpos q r + i) = q;  b : d_b (qpos q r + i) = r;  c : d_i (qpos q r + i) = i -/ rw [F2t, a, b, c]
  have g (a b k i n) : G2m a b k i n = G2d a b k i := memo fun h => by
    --> hr : rok r w m n✝ = 1;  a b k i : ℕ;  h : qok (n + sz 4) a b i = 1  ⊢ G2t k n = G2d a b k i
    obtain ⟨a, b, c⟩ := ite_one.1 h; /-> h : qok (n + sz 4) a✝ b✝ i = 1;  a : d_a (n + sz 4) = a✝;  b : d_b (n + sz 4) = b✝;  c : d_i (n + sz 4) = i  ⊢ G2t k n = G2d a✝ b✝ k i -/ rw [G2t, a, b, c]
  have h (a b v n) : H2m a b v n = H2d a b v := memo fun ⟨a, b, c⟩ => by rw [H2t, a, b, c]
  have g' (a b k i) : G2d a b k i = ∑ t ∈ range (a_l a), ∑ u ∈ range (a_l b), EP a k t * EQ b k u *
      qm_gauss_coefficient (t+u) i (qX (a_q a) (a_q b) k) := by
    rw [conv_sum _ _ (qm_gauss_coefficient · i _), coef_sum]
    --> ⊢ G2d a b k i = ∑ d ∈ range (min (i + 1) (a_l a + a_l b - 1 - i)), (∑ t ∈ range (min (i + d + 1) (a_l a) - (i + d + 1 - a_l b)), EP a k (i + d + 1 - a_l b + t) * EQ b k (i + d - (i + d + 1 - a_l b + t))) * qm_gauss_coefficient (i + d) i (qX (a_q a) (a_q b) k)
    simp only [G2d, hco_eq, EE]
  have k3 (k : Fin 3) : (k:ℕ) ≠ 3 := k.2.ne
  simp only [pr hr, pr hs, two]
  --> ⊢ eri r s = ∫ (x : Space) (y : Space), prim (r_u r) x * prim (r_v r) x * (prim (r_u s) y * prim (r_v s) y) * ker w (x - y)
  simp only [← pf_three, pf, ← prod_mul_distrib (f := fun k : Fin 3 => dd (psh (r_u _)) k _ _ _)]
  rw [(hasF_ker w).two (ex_add _ _) (ex_add _ _) (P := pt3 (pmid (psh (r_u r)) (psh (r_v r)))) (Q := pt3 (pmid (psh (r_u s)) (psh (r_v s))))
    (fun k => E3_rep (psh (r_u r)) (psh (r_v r)) k (pl (r_u r) k) 3 (pl (r_v r) k) 3)
    (fun k => E3_rep (psh (r_u s)) (psh (r_v s)) k (pl (r_u s) k) 3 (pl (r_v s) k) 3),
    lam_tri _ _ (fun k => pl (r_u r) k + pl (r_v r) k + 1 + (pl (r_u s) k + pl (r_v s) k + 1) - 1)]
  · simp only [eri, h, H2d, g, f, g', F2d, hw, mul_left_comm _ (√_ ^ 3), ← mul_sum, qdist, Fin.sum_univ_three, ← sum_three]
    simp only [EQ, EP, a_l, qrho, qex, qX, Fin.val_zero, Fin.val_one, Fin.val_two, Hr 0 (by omega), Hr 1 (by omega), Hr 2 (by omega),
      Hs 0 (by omega), Hs 1 (by omega), Hs 2 (by omega), Polynomial.finsetSum_coeff, Polynomial.coeff_smul, cp_coeff, smul_eq_mul]
    rfl
  · intro k i hi
    --> k : Fin 3;  i : ℕ
    --> hi : pl (r_u r) ↑k + pl (r_v r) ↑k + 1 + (pl (r_u s) ↑k + pl (r_v s) ↑k + 1) - 1 ≤ i  ⊢ (long)
    simp only [Polynomial.finsetSum_coeff, Polynomial.coeff_smul, cp_coeff, k3, if_false]
    exact sum_eq_zero fun t ht => sum_eq_zero fun u hu => by
      --> t : ℕ;  ht : t ∈ range (pl (r_u r) ↑k + 0 + pl (r_v r) ↑k + 0 + 1);  u : ℕ
      --> hu : u ∈ range (pl (r_u s) ↑k + 0 + pl (r_v s) ↑k + 0 + 1)
      --> ⊢ (E3 (psh (r_u r)) (psh (r_v r)) (↑k) (pl (r_u r) ↑k) 3 (pl (r_v r) ↑k) 3 t * ((-1) ^ u * E3 (psh (r_u s)) (psh (r_v s)) (↑k) (pl (r_u s) ↑k) 3 (pl (r_v s) ↑k) 3 u)) • qm_gauss_coefficient (t + u) i ((pt3 (pmid (psh (r_u r)) (psh (r_v r)))).ofLp k - (pt3 (pmid (psh (r_u s)) (psh (r_v s)))).ofLp k) = 0
      rw [coefficient_eq_zero (by simp only [mem_range] at ht hu; omega), smul_zero]

end QM
end
end

-- Module Util
section
noncomputable section
namespace QM
open Real Finset Numerics

section
variable {E ι : Type*} [MeasureSpace E] {f g : E → ℝ} {a b : ℝ}
def HasI (f : E → ℝ) (v : ℝ) : Prop := Integrable f ∧ ∫ x, f x = v
theorem hasI (h : Integrable f) : HasI f (∫ x, f x) := ⟨h, rfl⟩
theorem HasI.add (h : HasI f a) (k : HasI g b) : HasI (fun x => f x + g x) (a + b) :=
  ⟨h.1.add k.1, by rw [integral_add h.1 k.1, h.2, k.2]⟩
theorem HasI.sub (h : HasI f a) (k : HasI g b) : HasI (fun x => f x - g x) (a - b) :=
  ⟨h.1.sub k.1, by rw [integral_sub h.1 k.1, h.2, k.2]⟩
theorem HasI.mul (h : HasI f a) (c : ℝ) : HasI (fun x => c * f x) (c * a) :=
  ⟨h.1.const_mul c, by rw [integral_const_mul, h.2]⟩
theorem HasI.sum (s : Finset ι) {f : ι → E → ℝ} {a : ι → ℝ} (h : ∀ i ∈ s, HasI (f i) (a i)) :
    HasI (fun x => ∑ i ∈ s, f i x) (∑ i ∈ s, a i) := …  -- left out, as it's much like another proof
theorem HasI.ae (h : HasI f a) (e : ∀ᵐ x, f x = g x) (k : a = b) : HasI g b :=
  ⟨h.1.congr e, by rw [← integral_congr_ae e, h.2, k]⟩
theorem HasI.to (h : HasI f a) (e : ∀ x, f x = g x) (k : a = b) : HasI g b := h.ae (.of_forall e) k
theorem HasI.le (h : HasI f a) (k : HasI g b) (e : ∀ᵐ x, f x ≤ g x) : a ≤ b :=
  h.2 ▸ k.2 ▸ integral_mono_ae h.1 k.1 e
theorem HasI.eq (h : HasI f a) (k : HasI g b) (e : ∀ x, f x = g x) : a = b := ((h.to e rfl).2).symm.trans k.2
end

section
variable {ι κ : Type*} (s : Finset ι) (c : ι → ℝ)
def Q2 (f : ι → ι → ℝ) : ℝ := ∑ i ∈ s, ∑ j ∈ s, c i * f i j * c j
theorem Q2_add (f g : ι → ι → ℝ) : Q2 s c (fun i j => f i j + g i j) = Q2 s c f + Q2 s c g := by
  simp only [Q2, mul_add, add_mul, sum_add_distrib]
theorem Q2_sub (f g : ι → ι → ℝ) : Q2 s c (fun i j => f i j - g i j) = Q2 s c f - Q2 s c g := by
  simp only [Q2, mul_sub, sub_mul, sum_sub_distrib]
theorem Q2_neg (f : ι → ι → ℝ) : Q2 s c (fun i j => -f i j) = -Q2 s c f := by simp [Q2]
theorem Q2_sum (t : Finset κ) (f : κ → ι → ι → ℝ) : Q2 s c (fun i j => ∑ k ∈ t, f k i j) = ∑ k ∈ t, Q2 s c (f k) := by
  simp only [Q2, mul_sum, sum_mul, sum_comm (t := t)]
theorem Q2_const (w : ℝ) (f : ι → ι → ℝ) : Q2 s c (fun i j => w * f i j) = w * Q2 s c f := by
  simp only [Q2, mul_sum]; congr! 2; ring
theorem Q2_mul (u v : ι → ℝ) : Q2 s c (fun i j => u i * v j) = (∑ i ∈ s, c i * u i) * ∑ i ∈ s, c i * v i := by
  rw [sum_mul_sum, Q2]; congr! 2; ring
theorem Q2_diag [DecidableEq ι] (w : ℝ) : Q2 s c (fun i j => if i = j then w else 0) = w * ∑ i ∈ s, c i ^ 2 := by
  rw [mul_sum, Q2]; refine sum_congr rfl fun i hi => ?_; simp [hi]; /-> i : ι;  hi : i ∈ s  ⊢ c i * w * c i = w * c i ^ 2 -/ ring
end

theorem sum_lower (s : Finset ℕ) (f : ℕ → ℕ → ℝ) (h : ∀ i ∈ s, ∀ j ∈ s, f i j = f j i) :
    ∑ i ∈ s, ∑ j ∈ s, (if j < i then 2 * f i j else if j = i then f i j else 0) = ∑ i ∈ s, ∑ j ∈ s, f i j := by
  refine mul_left_cancel₀ two_ne_zero ?_
  --> ⊢ (2 * ∑ i ∈ s, ∑ j ∈ s, if j < i then 2 * f i j else if j = i then f i j else 0) = 2 * ∑ i ∈ s, ∑ j ∈ s, f i j
  rw [two_mul]; nth_rw 2 [sum_comm]
  --> ⊢ ((∑ i ∈ s, …) + ∑ y ∈ s, ∑ x ∈ s, if y < x then 2 * f x y else if y = x then f x y else 0) = 2 * ∑ i ∈ s, ∑ j ∈ s, f i j
  simp only [← sum_add_distrib, mul_sum]
  --> ⊢ ∑ x ∈ s, ∑ x_1 ∈ s, ((if x_1 < x then 2 * f x x_1 else if x_1 = x then f x x_1 else 0) + if x < x_1 then 2 * f x_1 x else if x = x_1 then f x_1 x else 0) = ∑ x ∈ s, ∑ i ∈ s, 2 * f x i
  refine sum_congr rfl fun i hi => sum_congr rfl fun j hj => ?_
  --> i : ℕ;  hi : i ∈ s;  j : ℕ;  hj : j ∈ s
  --> ⊢ ((if j < i then 2 * f i j else if j = i then f i j else 0) + if i < j then 2 * f j i else if i = j then f j i else 0) = 2 * f i j
  rw [h j hj i hi]; /-> ⊢ (… + if i < j then 2 * f i j else if i = j then f i j else 0) = 2 * f i j -/ split_ifs <;> first | omega | ring1

theorem exists_solve (n : ℕ) (Y : ℕ → Fin n → ℝ)
    (inj : ∀ c : ℕ → ℝ, (∀ m, ∑ k ∈ range n, c k * Y k m = 0) → ∑ k ∈ range n, c k ^ 2 ≤ 0) (b : Fin n → ℝ) :
    ∃ c : ℕ → ℝ, ∀ m, ∑ k ∈ range n, c k * Y k m = b m := by
  let L := Matrix.vecMulLinear (Matrix.of fun (k m : Fin n) => Y k m)
  let e (c : Fin n → ℝ) (k : ℕ) : ℝ := if h : k < n then c ⟨k, h⟩ else 0
  have he (c m) : ∑ k ∈ range n, e c k * Y k m = L c m := by simp [sum_range, e, L, Matrix.vecMul, dotProduct]
  obtain ⟨c, hc⟩ := L.surjective_of_injective ((injective_iff_map_eq_zero L).2 fun c h => by
    --> c : Fin n → ℝ;  h : L c = 0  ⊢ c = 0
    have := inj (e c) fun m => by rw [he, h]; /-> m : Fin n  ⊢ 0 m = 0 -/ rfl
    --> this : ∑ k ∈ range n, e c k ^ 2 ≤ 0
    ext k
    --> k : Fin n  ⊢ c k = 0 k
    simpa [e] using (single_le_sum (fun i _ => sq_nonneg (e c i)) (mem_range.2 k.2)).trans this) b
  --> c : Fin n → ℝ;  hc : L c = b
  exact ⟨e c, fun m => by rw [he, hc]⟩

theorem rapid_pf' (m : ℕ) {c : ℕ} (h : c ≤ 3) : Rapid (pf m c) := by
  rcases h.eq_or_lt with rfl | h
  --> h : 3 ≤ 3  ⊢ Rapid (pf m 3)
  · rw [pf_three]; /-> ⊢ Rapid (prim m) -/ fun_prop
  --> h : c < 3
  · exact rapid_pf m ⟨c, h⟩

theorem nsq (x y : Space) : ‖x - y‖ ^ 2 = (x 0 - y 0) ^ 2 + (x 1 - y 1) ^ 2 + (x 2 - y 2) ^ 2 := by
  simp [EuclideanSpace.norm_sq_eq, Fin.sum_univ_three]
theorem pt3_app (f : ℕ → ℝ) (k : Fin 3) : pt3 f k = f k := rfl
theorem ae_ctr : ∀ᵐ x : Space, ∀ B, 0 < ‖x - ctr B‖ :=
  ae_all_iff.2 fun B => (Measure.ae_ne volume (ctr B)).mono fun _ h => norm_sub_pos_iff.2 h

end QM
end
end

-- Module One
def One.Facts : Prop :=
  (∀ «P» : ℕ, «P» < (4 : ℕ) → (Numerics.psd (140 : ℕ) fun «k» «l» : ℕ => ((-(Numerics.«oQ» «P» «k» «l»)) - (if («k» = «l») then (0.000000001 : ℝ) else (0 : ℝ))))) ∧
  (Numerics.psd (272 : ℕ) fun «k» «l» : ℕ => ((∑ «m» ∈ Finset.range (272 : ℕ), ((Numerics.«oH» (4 : ℕ) «m» «k» (2 : ℕ)) * (Numerics.«oYw» «l» «m»))) - (if («k» = «l») then (0.00000000000000000001 : ℝ) else (0 : ℝ)))) ∧
  (Numerics.psd (752 : ℕ) fun «k» «l» : ℕ => (((-(Numerics.«oQ» (4 : ℕ) «k» «l»)) - (∑ «m» ∈ Finset.range (168 : ℕ), ((Numerics.«oY» «k» «m») * (Numerics.«oMY» «l» «m»)))) + (if ((272 : ℕ) ≤ «k») then ((if ((272 : ℕ) ≤ «l») then (Numerics.«twG» («k» - (272 : ℕ)) («l» - (272 : ℕ))) else (0 : ℝ)) - (((2 : ℝ) * (Numerics.«twn» («k» - (272 : ℕ)))) * (Numerics.«oH» (4 : ℕ) («k» + (728 : ℕ)) «l» (2 : ℕ)))) else (0 : ℝ)))) ∧
  True
section
noncomputable section
namespace QM
open Real Finset Numerics

def Tp (m : ℕ) (x : Space) : ℝ := -0.5 * ∑ c ∈ range 3, pf m c x
def gw (A : ℕ) (x : Space) : ℝ := exp (-0.002 * ‖x - ctr A‖ ^ 2)
def oW (P : ℕ) (x : Space) : ℝ := ∑ B ∈ range (onc P), oq P B * gw (oat P B) x
def oV (P : ℕ) (x : Space) : ℝ := oW P x + oe P - ∑ B ∈ range (onc P), oZ P B * (1 / ‖x - ctr (oat P B)‖)
def pen (P : ℕ) (x : Space) : ℝ := ∑ B ∈ range (onc P), (ob P B)⁻¹ * (1 / ‖x - ctr (oat P B)‖) + (od P)⁻¹
theorem exp_odd (h : ℝ) (i j u : ℕ) (o : (i + j + u) % 2 = 1) : qm_expansion i j u h 0 0 = 0 := …  -- left out, as it's proved elsewhere
theorem ev2_eq (w B m c n e : ℕ) : ev2 w B m c n e = ev1 w B m c n e := by
  unfold ev2; split_ifs with h
  --> h : shc (psh m) = B ∧ shc (psh n) = B ∧ ((pl m 0 + pl n 0) % 2 = 1 ∨ (pl m 1 + pl n 1) % 2 = 1 ∨ (pl m 2 + pl n 2) % 2 = 1)
  --> ⊢ 0 = ev1 w B m c n e
  · obtain ⟨a, b, o⟩ := h
    --> a : shc (psh m) = B;  b : shc (psh n) = B
    --> o : (pl m 0 + pl n 0) % 2 = 1 ∨ (pl m 1 + pl n 1) % 2 = 1 ∨ (pl m 2 + pl n 2) % 2 = 1
    have z (k) (o : (pl m k + pl n k) % 2 = 1) (i) : evG B m c n e k i = 0 := by
      have e1 (i j u) (o : (i + j + u) % 2 = 1) : E1 (psh m) (psh n) k i j u = 0 := by
        simp [E1, E0_eq, Ed, qm_product, a, b, exp_odd _ i j u o, exp_odd _ j i u (by omega)]
      have e2 (i j u) (o : (i + j + u) % 2 = 1) : E2 (psh m) (psh n) k i c j u = 0 := by
        by_cases l : i < 2
        --> l : i < 2
        · simp only [E2, e1 i j u o, e1 (i + 2) j u (by omega), l]; /-> ⊢ (if k = c then ex (psh m) * (4 * ex (psh m) * 0 - ↑(4 * i + 2) * 0) + if True then 0 else ↑(i * (i - 1)) * E1 (psh m) (psh n) k (i - 2) j u else 0) = 0 -/ simp
        --> l : ¬i < 2
        · simp [E2, e1 i j u o, e1 (i + 2) j u (by omega), e1 (i - 2) j u (by omega)]
      have e3 (i j u) (o : (i + j + u) % 2 = 1) : E3 (psh m) (psh n) k i c j e u = 0 := by
        by_cases l : j < 2
        --> l : j < 2
        · simp only [E3, e2 i j u o, e2 i (j + 2) u (by omega), l]; /-> ⊢ (if k = e then ex (psh n) * (4 * ex (psh n) * 0 - ↑(4 * j + 2) * 0) + if True then 0 else ↑(j * (j - 1)) * E2 (psh m) (psh n) k i c (j - 2) u else 0) = 0 -/ simp
        --> l : ¬j < 2
        · simp [E3, e2 i j u o, e2 i (j + 2) u (by omega), e2 i (j - 2) u (by omega)]
      have x : pmid (psh m) (psh n) k - cen B k = 0 := by
        have := ex_add (psh m) (psh n); rw [pmid, a, b]; field_simp; /-> this : 0 < ex (psh m) + ex (psh n)  ⊢ cen B k * (1 - 1) = 0 -/ ring
      simp only [evG, x]; split_ifs
      --> h✝ : i = 0  ⊢ E3 (psh m) (psh n) k (pl m k) c (pl n k) e 0 = 0
      · exact e3 _ _ _ o
      --> h✝ : ¬i = 0
      --> ⊢ ∑ x ∈ range (min (i + 1) (evn m c n e k - i)), E3 (psh m) (psh n) k (pl m k) c (pl n k) e (i + x) * hco i x 0 = 0
      refine sum_eq_zero fun d hd => ?_
      --> d : ℕ;  hd : d ∈ range (min (i + 1) (evn m c n e k - i))
      --> ⊢ E3 (psh m) (psh n) k (pl m k) c (pl n k) e (i + d) * hco i d 0 = 0
      have := mem_range.1 hd
      --> this : d < min (i + 1) (evn m c n e k - i)
      by_cases q : d = i
      --> q : d = i
      · rw [e3 _ _ _ (by omega), zero_mul]
      --> q : ¬d = i
      · simp [hco, q, zero_pow (show i ≠ 0 by omega), zero_pow (show i - d ≠ 0 by omega)]
    rcases o with o|o|o <;> simp [ev1, z _ o]
  --> h : ¬(shc (psh m) = B ∧ shc (psh n) = B ∧ ((pl m 0 + pl n 0) % 2 = 1 ∨ (pl m 1 + pl n 1) % 2 = 1 ∨ (pl m 2 + pl n 2) % 2 = 1))
  --> ⊢ ev3 w B m c n e = ev1 w B m c n e
  · have k (k u) : (if k = c then E3 (psh m) (psh n) c (pl m c) c (pl n c) e u else if k = e then E3 (psh m) (psh n) e (pl m e) c (pl n e) e u
        else E1 (psh m) (psh n) k (pl m k) (pl n k) u) = E3 (psh m) (psh n) k (pl m k) c (pl n k) e u := by
      split_ifs with p q
      --> p : k = c
      --> ⊢ E3 (psh m) (psh n) c (pl m c) c (pl n c) e u = E3 (psh m) (psh n) k (pl m k) c (pl n k) e u
      · rw [p]
      --> p : ¬k = c;  q : k = e
      --> ⊢ E3 (psh m) (psh n) e (pl m e) c (pl n e) e u = E3 (psh m) (psh n) k (pl m k) c (pl n k) e u
      · rw [q]
      --> p : ¬k = c;  q : ¬k = e
      --> ⊢ E1 (psh m) (psh n) k (pl m k) (pl n k) u = E3 (psh m) (psh n) k (pl m k) c (pl n k) e u
      · simp only [E3, E2, p, q, if_false]
    simp only [ev3, k]; rfl
theorem weight_ir (C : Space) : Weight fun x => 1 / ‖x - C‖ := by fun_prop
@[fun_prop] theorem slow_gw (A : ℕ) : Slow (gw A) := by unfold gw; /-> ⊢ Slow fun x => rexp (-2e-3 * ‖x - ctr A‖ ^ 2) -/ fun_prop (disch := positivity)
@[fun_prop] theorem weight_oV (P : ℕ) : Weight (oV P) := by
  have : Slow fun x => oW P x + oe P := by unfold oW; /-> ⊢ Slow fun x => ∑ B ∈ range (onc P), oq P B * gw (oat P B) x + oe P -/ fun_prop
  exact this.weight.sub (by fun_prop)
@[fun_prop] theorem weight_pen (P : ℕ) : Weight (pen P) := by unfold pen; /-> ⊢ Weight fun x => ∑ B ∈ range (onc P), (ob P B)⁻¹ * (1 / ‖x - ctr (oat P B)‖) + (od P)⁻¹ -/ fun_prop
theorem hasI_w {w f g : Space → ℝ} (hw : Weight w) (hf : Rapid f) (hg : Rapid g) :
    HasI (fun x => w x * (f x * g x)) (∫ x, w x * (f x * g x)) := hasI (hw.mul_rapid (hf.mul_slow hg.slow)).integrable
theorem hasI_p {f g : Space → ℝ} (hf : Rapid f) (hg : Rapid g) :
    HasI (fun x => f x * g x) (∫ x, f x * g x) := hasI (hf.mul_slow hg.slow).integrable
theorem hasI_g (g m n : ℕ) {c : ℕ} (h : c ≤ 3) :
    HasI (fun x => exp (-gex g * ‖x - pt3 (gce g)‖ ^ 2) * (pf m c x * prim n x)) (gv1 g m c n) := by
  have : 0 ≤ gex g := by unfold gex; split_ifs <;> norm_num
  rw [gv1_eq]; /-> ⊢ HasI … (∫ (x : Space), rexp (-gex g * ‖x - pt3 (gce g)‖ ^ 2) * (pf m c x * prim n x)) -/ exact hasI_w (Slow.weight (by fun_prop (disch := positivity))) (rapid_pf' m h) (by fun_prop)
theorem hasI_r (B m n : ℕ) {c e : ℕ} (h : c ≤ 3) (k : e ≤ 3) :
    HasI (fun x => ‖x - ctr B‖ * (pf m c x * pf n e x)) (ev2 1 B m c n e) := by
  rw [ev2_eq, ev1_one]; /-> ⊢ HasI (fun x => ‖x - ctr B‖ * (pf m c x * pf n e x)) (∫ (x : Space), ‖x - ctr B‖ * (pf m c x * pf n e x)) -/ exact hasI_w (Slow.weight (by fun_prop)) (rapid_pf' m h) (rapid_pf' n k)
theorem hasI_C (B m n : ℕ) : HasI (fun x => 1 / ‖x - ctr B‖ * (prim m x * prim n x)) (ev2 0 B m 3 n 3) := by
  rw [ev2_eq, ev1_zero, pf_three, pf_three]; /-> ⊢ HasI … (∫ (x : Space), 1 / ‖x - ctr B‖ * (prim m x * prim n x)) -/ exact hasI_w (weight_ir _) (by fun_prop) (by fun_prop)
theorem hasI_S (m n : ℕ) : HasI (fun x => prim m x * prim n x) (ovl m n) :=
  (hasI_g 0 m n le_rfl).to (by simp [gex, pf_three]) rfl
theorem hasI_T (m n : ℕ) : HasI (fun x => Tp m x * prim n x) (oT m n) :=
  ((HasI.sum (range 3) fun c h => hasI_g 0 m n (mem_range.1 h).le).mul (-0.5)).to (by simp [gex, Tp, sum_mul, mul_assoc]) rfl
theorem hasI_Tr (B m n : ℕ) {e : ℕ} (k : e ≤ 3) : HasI (fun x => ‖x - ctr B‖ * (Tp m x * pf n e x)) (oTr B m n e) :=
  ((HasI.sum (range 3) fun c h => hasI_r B m n (mem_range.1 h).le k).mul (-0.5)).to
    (fun x => by simp only [Tp, sum_range_succ, sum_range_zero]; ring) rfl
theorem hasI_TrT (B m n : ℕ) : HasI (fun x => ‖x - ctr B‖ * (Tp m x * Tp n x)) (oTrT B m n) :=
  ((HasI.sum (range 3) fun c h => hasI_Tr B m n (mem_range.1 h).le).mul (-0.5)).to
    (fun x => by simp only [Tp, sum_range_succ, sum_range_zero]; ring) rfl

theorem hasI_form {V f g : Space → ℝ} (hV : Weight V) (hf : Trial f) (hg : Trial g) :
    HasI (fun x => ∑ k, pd (unit k) f x * pd (unit k) g x / 2 + V x * (f x * g x)) (form₁ V f g) := hasI (by fun_prop)
theorem hasI_h {V f : Space → ℝ} (hV : Weight V) (m : ℕ) (hf : Trial f) :
    HasI (fun x => (Tp m x + V x * prim m x) * f x) (form₁ V (prim m) f) := by
  have a (k : Fin 3) := (hasI_p (trial_pd_prim m k).rapid (g := pd (unit k) f) (by fun_prop)).add
    (hasI_p hf.rapid (g := pd (unit k) (pd (unit k) (prim m))) (by have := trial_pd_prim m k; /-> k : Fin 3;  this : Trial (pd (unit k) (prim m))  ⊢ Rapid (pd (unit k) (pd (unit k) (prim m))) -/ exact Rapid.pd this _))
  --> a : ∀ (k : Fin 3), HasI (fun x => pd (unit k) (prim m) x * pd (unit k) f x + f x * pd (unit k) (pd (unit k) (prim m)) x) ((∫ (x : Space), pd (unit k) (prim m) x * pd (unit k) f x) + ∫ (x : Space), f x * pd (unit k) (pd (unit k) (prim m)) x)
  refine ((hasI_form hV (trial_prim m) hf).sub ((HasI.sum univ fun k _ => a k).mul (1/2))).to (fun x => ?_) ?_
  --> x : Space
  --> ⊢ ∑ k, pd (unit k) (prim m) x * pd (unit k) f x / 2 + V x * (prim m x * f x) - 1 / 2 * ∑ i, (pd (unit i) (prim m) x * pd (unit i) f x + f x * pd (unit i) (pd (unit i) (prim m)) x) = (Tp m x + V x * prim m x) * f x
  · rw [Tp, sum_range, ← lap_prim]; simp only [lap, Fin.sum_univ_three]; ring
  --> ⊢ form₁ V (prim m) f - 1 / 2 * ∑ i, ((∫ (x : Space), pd (unit i) (prim m) x * pd (unit i) f x) + ∫ (x : Space), f x * pd (unit i) (pd (unit i) (prim m)) x) = form₁ V (prim m) f
  · simp [by_parts hf.tempered (trial_pd_prim m _), mul_comm (pd _ f _)]
theorem oT_form (m n : ℕ) : oT m n = form₁ (fun _ => 0) (prim m) (prim n) :=
  (hasI_T m n).eq (hasI_h (by fun_prop) m (trial_prim n)) (by simp)
theorem oT_comm (m n : ℕ) : oT m n = oT n m := by rw [oT_form, oT_form, form₁_comm]
theorem ovl_comm (m n : ℕ) : ovl m n = ovl n m := (hasI_S m n).eq (hasI_S n m) fun x => by ring

variable {P : ℕ}
theorem oat_lt (hP : P ≤ 4) {B : ℕ} (h : B < onc P) : oat P B < 4 := by unfold oat onc at *; /-> h : B < if P = 4 then 4 else 1  ⊢ (if P = 4 then B else P) < 4 -/ split_ifs at * <;> omega
theorem own_lt (P j : ℕ) : own P j < onc P := by unfold own onc; /-> ⊢ (if P = 4 then if shc (psh j) < 4 then shc (psh j) else 1 else 0) < if P = 4 then 4 else 1 -/ split_ifs <;> omega
theorem hasI_W (hP : P ≤ 4) (m n : ℕ) : HasI (fun x => oW P x * (prim m x * prim n x)) (oW1 P m n) := by
  refine (HasI.sum _ fun B _ => (hasI_g (1 + oat P B) m n le_rfl).mul (oq P B)).to (fun x => ?_) rfl
  --> x : Space
  --> ⊢ ∑ i ∈ range (onc P), oq P i * (rexp (-gex (1 + oat P i) * ‖x - pt3 (gce (1 + oat P i))‖ ^ 2) * (pf m 3 x * prim n x)) = oW P x * (prim m x * prim n x)
  rw [oW, sum_mul]; refine sum_congr rfl fun B hB => ?_
  --> B : ℕ;  hB : B ∈ range (onc P)
  --> ⊢ oq P B * (rexp (-gex (1 + oat P B) * ‖x - pt3 (gce (1 + oat P B))‖ ^ 2) * (pf m 3 x * prim n x)) = oq P B * gw (oat P B) x * (prim m x * prim n x)
  have h := oat_lt hP (mem_range.1 hB)
  --> h : oat P B < 4
  obtain ⟨a, b, c⟩ := (by decide : ∀ A < 4, g_a (1 + A) = A ∧ g_b (1 + A) = A ∧ 1 + A < 5) _ h
  --> a : g_a (1 + oat P B) = oat P B;  b : g_b (1 + oat P B) = oat P B;  c : 1 + oat P B < 5
  have : gce (1 + oat P B) = cen (oat P B) := by ext k; /-> k : ℕ  ⊢ gce (1 + oat P B) k = cen (oat P B) k -/ simp [gce, a, b]
  simp [this, gex, c, pf_three, gw, ctr, mul_assoc]
theorem sq_sum_tri (f : ℕ → ℝ) (n : ℕ) :
    (∑ i ∈ range n, f i) ^ 2 = ∑ i ∈ range n, ∑ j ∈ range (i + 1), (if j = i then 1 else 2) * f i * f j := by
  induction n with
  | zero => simp
  | succ n ih =>
    rw [sum_range_succ, sum_range_succ, ← ih, sum_range_succ,
      sum_congr rfl (f := fun j => (if j = n then 1 else 2) * f n * f j) fun j hj => by rw [if_neg (mem_range.1 hj).ne], ← mul_sum, if_pos rfl]
    ring
theorem hasI_W2 (hP : P ≤ 4) (m n : ℕ) : HasI (fun x => oW P x ^ 2 * (prim m x * prim n x)) (oW2 P m n) := by
  refine (HasI.sum _ fun B _ => HasI.sum (range (B + 1)) fun C _ => (hasI_g (5 + tri (oat P B) (oat P C)) m n le_rfl).mul (oww P B C)).to (fun x => ?_) rfl
  --> x : Space
  --> ⊢ ∑ i ∈ range (onc P), ∑ i_1 ∈ range (i + 1), oww P i i_1 * (rexp (-gex (5 + tri (oat P i) (oat P i_1)) * ‖x - pt3 (gce (5 + tri (oat P i) (oat P i_1)))‖ ^ 2) * (pf m 3 x * prim n x)) = oW P x ^ 2 * (prim m x * prim n x)
  rw [oW, sq_sum_tri]; simp only [sum_mul]; refine sum_congr rfl fun B hB => sum_congr rfl fun C hC => ?_
  --> B : ℕ;  hB : B ∈ range (onc P);  C : ℕ;  hC : C ∈ range (B + 1)
  --> ⊢ oww P B C * (rexp (-gex (5 + tri (oat P B) (oat P C)) * ‖x - pt3 (gce (5 + tri (oat P B) (oat P C)))‖ ^ 2) * (pf m 3 x * prim n x)) = (if C = B then 1 else 2) * (oq P B * gw (oat P B) x) * (oq P C * gw (oat P C) x) * (prim m x * prim n x)
  obtain ⟨a, b⟩ := (by decide : ∀ A < 4, ∀ C ≤ A, g_a (5 + tri A C) = A ∧ g_b (5 + tri A C) = C) _ (oat_lt hP (mem_range.1 hB))
    (oat P C) (by have := mem_range.1 hC; unfold oat; /-> this : C < B + 1  ⊢ (if P = 4 then C else P) ≤ if P = 4 then B else P -/ split_ifs <;> omega)
  --> a : g_a (5 + tri (oat P B) (oat P C)) = oat P B;  b : g_b (5 + tri (oat P B) (oat P C)) = oat P C
  have g : gex (5 + tri (oat P B) (oat P C)) = 0.004 := by simp [gex]
  have : exp (-0.001 * cdist (oat P B) (oat P C)) * exp (-0.004 * ‖x - pt3 (gce (5 + tri (oat P B) (oat P C)))‖ ^ 2) = gw (oat P B) x * gw (oat P C) x := by
    simp only [gw, ← exp_add, nsq, ctr, pt3_app, gce, a, b, cdist, sum_range_succ, sum_range_zero, Fin.val_zero, Fin.val_one, Fin.val_two]
    congr 1; ring
  rw [g, pf_three, oww]
  --> ⊢ (if C = B then 1 else 2) * oq P B * oq P C * rexp (-1e-3 * cdist (oat P B) (oat P C)) * (rexp (-4e-3 * …) * (prim m x * prim n x)) = …
  linear_combination (if C = B then 1 else 2) * oq P B * oq P C * prim m x * prim n x * this

theorem Om_eq (hP : P ≤ 4) (i j a : ℕ) : Om P i j a = Od P i j a := by
  have t (u v a) : Ot P u v a = Of P u v a := memo fun h => by rw [h]; /-> u v : ℕ;  h : P = 4  ⊢ Ot4 u v a = Otc u 4 v a -/ rfl
  have l (i j a) (h : j ≤ i) : Ol P i j a = Od P i j a := by
    simp only [Ol, t, Of]; /-> ⊢ (if 2 * i < oN P then if j ≤ i then Od P i j a else Od P (oN P - 1 - i) (oN P - j) a else if i < oN P then if oN P - j ≤ oN P - 1 - i then Od P (oN P - 1 - i) (oN P - j) a else Od P (oN P - 1 - (oN P - 1 - i)) (oN P - (oN P - j)) a else Od P i j a) = Od P i j a -/ split_ifs <;> first | omega | (congr 1 <;> omega)
  unfold Om; by_cases h : j ≤ i
  --> h : j ≤ i
  --> ⊢ (if j ≤ i then Ol P i j a else Ol P j i (if a = 3 then 4 else if a = 4 then 3 else a)) = Od P i j a
  · rw [if_pos h, l _ _ _ h]
  --> h : ¬j ≤ i
  --> ⊢ (if j ≤ i then Ol P i j a else Ol P j i (if a = 3 then 4 else if a = 4 then 3 else a)) = Od P i j a
  rw [if_neg h, l _ _ _ (by omega)]
  --> ⊢ Od P j i (if a = 3 then 4 else if a = 4 then 3 else a) = Od P i j a
  by_cases h3 : a = 3; /-> h3 : a = 3 -/ simp [Od, h3]
  --> h3 : ¬a = 3
  by_cases h4 : a = 4; /-> h4 : a = 4 -/ simp [Od, h4]
  --> h4 : ¬a = 4
  simp only [Od, h3, h4, if_false]
  generalize opm P i = m, opm P j = n, own P i = o, own P j = p
  --> m n o p : ℕ
  --> ⊢ (if a = 0 then ovl n m else if a = 1 then oW1 P n m else if a = 2 then oXX P n m p o else ob P (a - 5) * ev2 1 (oat P (a - 5)) n 3 m 3) = if a = 0 then ovl m n else if a = 1 then oW1 P m n else if a = 2 then oXX P m n o p else ob P (a - 5) * ev2 1 (oat P (a - 5)) m 3 n 3
  have w := (hasI_W hP m n).eq (hasI_W hP n m) fun x => by ring
  --> w : oW1 P m n = oW1 P n m
  have w2 := (hasI_W2 hP m n).eq (hasI_W2 hP n m) fun x => by ring
  --> w2 : oW2 P m n = oW2 P n m
  have c (B) := (hasI_C B m n).eq (hasI_C B n m) fun x => by ring
  --> c : ∀ (B : ℕ), ev2 0 B m 3 n 3 = ev2 0 B n 3 m 3
  have tt (B) := (hasI_TrT B m n).eq (hasI_TrT B n m) fun x => by ring
  --> tt : ∀ (B : ℕ), oTrT B m n = oTrT B n m
  have r (B) := (hasI_r B m n le_rfl le_rfl).eq (hasI_r B n m le_rfl le_rfl) fun x => by ring
  --> r : ∀ (B : ℕ), ev2 1 B m 3 n 3 = ev2 1 B n 3 m 3
  have : oXX P m n o p = oXX P n m p o := by
    simp only [oXX, w, w2, c, tt, ovl_comm m n, oT_comm m n]
    by_cases e : o = p; rw [e]; rw [if_neg e, if_neg (Ne.symm e)]; /-> e : ¬o = p  ⊢ ∑ x ∈ range (onc P), oZ P x * (osg P + oZ P x * ob P x) * ev2 0 (oat P x) n 3 m 3 + 0 + od P * oW2 P n m - (osg P + oZ P o * ob P o + oZ P p * ob P p) * oT n m - osg P * (oW1 P n m + oe P * ovl n m) = ∑ x ∈ range (onc P), oZ P x * (osg P + oZ P x * ob P x) * ev2 0 (oat P x) n 3 m 3 + 0 + od P * oW2 P n m - (osg P + oZ P p * ob P p + oZ P o * ob P o) * oT n m - osg P * (oW1 P n m + oe P * ovl n m) -/ ring
  rw [this, w, r, ovl_comm]

theorem hasI_res (B m n : ℕ) (A Y V A' Y' V' : ℝ) :
    HasI (fun x => ‖x - ctr B‖ * ((A * prim m x + Y * Tp m x - V * (1 / ‖x - ctr B‖) * prim m x) * (A' * prim n x + Y' * Tp n x - V' * (1 / ‖x - ctr B‖) * prim n x)))
    (A * A' * ev2 1 B m 3 n 3 + Y * A' * oTr B m n 3 + A * Y' * oTr B n m 3 + Y * Y' * oTrT B m n - (V * A' + A * V') * ovl m n
      - Y * V' * oT m n - V * Y' * oT n m + V * V' * ev2 0 B m 3 n 3) := by
  refine (((((((((hasI_r B m n le_rfl le_rfl).mul _).add ((hasI_Tr B m n le_rfl).mul _)).add ((hasI_Tr B n m le_rfl).mul _)).add
    ((hasI_TrT B m n).mul _)).sub ((hasI_S m n).mul _)).sub ((hasI_T m n).mul _)).sub ((hasI_T n m).mul _)).add ((hasI_C B m n).mul _)).ae ?_ rfl
  --> ⊢ ∀ᵐ (x : Space), A * A' * (‖x - ctr B‖ * (pf m 3 x * pf n 3 x)) + Y * A' * (‖x - ctr B‖ * (Tp m x * pf n 3 x)) + A * Y' * (‖x - ctr B‖ * (Tp n x * pf m 3 x)) + Y * Y' * (‖x - ctr B‖ * (Tp m x * Tp n x)) - (V * A' + A * V') * (prim m x * prim n x) - Y * V' * (Tp m x * prim n x) - V * Y' * (Tp n x * prim m x) + V * V' * (1 / ‖x - ctr B‖ * (prim m x * prim n x)) = …
  filter_upwards [ae_ctr] with x h
  --> x : Space;  h : ∀ (B : ℕ), 0 < ‖x - ctr B‖
  have := (h B).ne'
  --> this : ‖x - ctr B‖ ≠ 0
  simp only [pf_three]; field_simp; /-> ⊢ ‖x - ctr B‖ * (‖x - ctr B‖ * (A' * prim n x * (A * prim m x + Y * Tp m x) + A * prim m x * Y' * Tp n x + Y * Tp m x * Y' * Tp n x) - prim m x * prim n x * (A' * V + A * V') - prim n x * Y * Tp m x * V' - prim m x * Y' * Tp n x * V) + prim m x * prim n x * V * V' = (‖x - ctr B‖ * (A * prim m x + Y * Tp m x) - prim m x * V) * (‖x - ctr B‖ * (A' * prim n x + Y' * Tp n x) - prim n x * V') -/ ring

def opr (P k t : ℕ) : ℕ := opm P (oidx P k t)
def fX (P k t : ℕ) (x : Space) : ℝ := oX P k t * prim (opr P k t) x
def fH (P k t : ℕ) (x : Space) : ℝ := oX P k t * (Tp (opr P k t) x + oV P x * prim (opr P k t) x)
def fR (P k t B : ℕ) (x : Space) : ℝ := oA P k t B * prim (opr P k t) x + (if own P (oidx P k t) = B then oX P k t else 0) * Tp (opr P k t) x
  - oX P k t * oZ P B * (1 / ‖x - ctr (oat P B)‖) * prim (opr P k t) x
def f0 (P k t : ℕ) (x : Space) : ℝ := (oW P x * oX P k t + oA0 P k t) * prim (opr P k t) x
def oel (P k t l u : ℕ) : ℝ := ∑ a ∈ range (onc P + 3), oleft P k t a * oterm P (oidx P k t) l u a

set_option maxHeartbeats 1000000 in
theorem hasI_el (hP : P ≤ 4) (k t l u : ℕ) : HasI (fun x =>
    ∑ B ∈ range (onc P), ob P B * (‖x - ctr (oat P B)‖ * (fR P k t B x * fR P l u B x)) + (od P * (f0 P k t x * f0 P l u x)
      - osg P / 2 * (fH P k t x * fX P l u x + fX P k t x * fH P l u x))) (oel P k t l u) := by
  have c (k t a) : oc P k t a = ocd P k t a := memo fun h => by rw [h]; /-> a : ℕ;  h : P = 4  ⊢ oc4 k a t = occ k 4 a t -/ rfl
  have z (m n) (X A X' A' : ℝ) := ((((((hasI_W2 hP m n).mul (od P * X * X')).add ((hasI_W hP m n).mul (od P * (X * A' + A * X') - osg P * X * X'))).add
    ((hasI_S m n).mul (od P * A * A' - osg P * oe P * X * X'))).sub (((hasI_T m n).add (hasI_T n m)).mul (osg P / 2 * X * X'))).add
    ((HasI.sum (range (onc P)) fun B _ => (hasI_C (oat P B) m n).mul (oZ P B)).mul (osg P * X * X')))
  refine ((HasI.sum _ fun B _ => (hasI_res _ _ _ _ _ _ _ _ _).mul _).add
    ((z (opr P k t) (opr P l u) (oX P k t) (oA0 P k t) (oX P l u) (oA0 P l u)).to (fun x => ?_) rfl)).to (fun _ => rfl) ?_
  --> x : Space  ⊢ (long)
  · simp only [f0, fH, fX, oV, ← mul_assoc, ← sum_mul]; ring
  clear z
  simp only [oel, oleft, oterm, c, Om_eq hP, ocd, Od, oXX, ← opr.eq_1, oT_comm (opr P l u) (opr P k t)]
  have ho := own_lt P (oidx P k t)
  --> ho : own P (oidx P k t) < onc P  ⊢ (long)
  have hp := own_lt P (oidx P l u)
  --> hp : own P (oidx P l u) < onc P  ⊢ (long)
  generalize own P (oidx P k t) = o, own P (oidx P l u) = p, opr P k t = m, opr P l u = n at *
  --> o p m n : ℕ;  ho : o < onc P;  hp : p < onc P  ⊢ (long)
  rcases (by unfold onc; split_ifs <;> simp : onc P = 4 ∨ onc P = 1) with h | h <;> rw [h] at ho hp ⊢ <;>
    simp only [sum_range_succ, sum_range_zero, Nat.reduceEqDiff, Nat.reduceSub, Nat.reduceLT, show (2:ℕ) < 3 by decide, show (1:ℕ) < 3 by decide, show ¬(3:ℕ) < 3 by decide, show ¬(4:ℕ) < 3 by decide, show ¬(5:ℕ) < 3 by decide, show ¬(6:ℕ) < 3 by decide, ↓reduceIte] <;> interval_cases o <;> interval_cases p <;>
    simp only [Nat.reduceEqDiff, ↓reduceIte] <;> ring

def col (P k : ℕ) (x : Space) : ℝ := ∑ t ∈ range (o_n P k + 1), fX P k t x
def chi (P n : ℕ) (c : ℕ → ℝ) (x : Space) : ℝ := ∑ k ∈ range n, c k * col P k x
@[fun_prop] theorem trial_col (P k : ℕ) : Trial (col P k) := by unfold col fX; /-> ⊢ Trial fun x => ∑ t ∈ range (o_n P k + 1), oX P k t * prim (opr P k t) x -/ fun_prop
@[fun_prop] theorem trial_chi (P n : ℕ) (c : ℕ → ℝ) : Trial (chi P n c) := by unfold chi; /-> ⊢ Trial fun x => ∑ k ∈ range n, c k * col P k x -/ fun_prop
theorem Zn_pos (A : ℕ) : 0 < Zn A := by unfold Zn; /-> ⊢ 0 < if A = 0 then 3 else 2 -/ split_ifs <;> norm_num
def ip (m : ℕ) (f : Space → ℝ) : ℝ := ∫ x, prim m x * f x
theorem hasI_ip (m : ℕ) {f : Space → ℝ} (hf : Trial f) : HasI (fun x => prim m x * f x) (ip m f) := hasI_p (rapid_prim m) hf.rapid

theorem one_key (hP : P ≤ 4) (n : ℕ) (c : ℕ → ℝ) {φ : Space → ℝ} (hφ : Trial φ) (h0 : ∀ m < 272, ip m φ = 0) (e : ℝ) :
    2 * e * ∑ k ∈ range n, c k * (otw k 0 * ip (opr P k 0) φ) - Q2 (range n) c (oQ P) ≤
      osg P * form₁ (oV P) (chi P n c) (chi P n c) + 2 * e * form₁ (oV P) (chi P n c) φ + e ^ 2 * ∫ x, pen P x * (φ x * φ x) := by
  let s := (range n).sigma fun k => range (o_n P k + 1)
  have qd (k l) : oQd P l k = ∑ t ∈ range (o_n P k + 1), ∑ u ∈ range (o_n P l + 1), oel P k t l u := by
    have h (j l a) : oH P j l a = oHd P j l a := memo fun h => memo fun k => by rw [oH4, oH5, if_pos k, h]; /-> j a : ℕ;  h : P = 4;  k : oneed j l a = 1  ⊢ ∑ t ∈ range (o_n 4 l + 1), ofast j l t a = oHd 4 j l a -/ rfl
    rw [sum_comm]; simp only [oQd, h, oHd, mul_sum]
    --> ⊢ ∑ x ∈ range (o_n P l + 1), ∑ x_1 ∈ range (onc P + 3), ∑ i ∈ range (o_n P k + 1), oleft P l x x_1 * oterm P (oidx P l x) k i x_1 = ∑ y ∈ range (o_n P l + 1), ∑ x ∈ range (o_n P k + 1), oel P k x l y
    refine sum_congr rfl fun u _ => sum_comm.trans (sum_congr rfl fun t _ => (hasI_el hP l u k t).eq (hasI_el hP k t l u) fun x => ?_)
    --> u : ℕ;  x✝¹ : u ∈ range (o_n P l + 1);  t : ℕ;  x✝ : t ∈ range (o_n P k + 1);  x : Space
    --> ⊢ ∑ B ∈ range (onc P), ob P B * (‖x - ctr (oat P B)‖ * (fR P l u B x * fR P k t B x)) + (od P * (f0 P l u x * f0 P k t x) - osg P / 2 * (fH P l u x * fX P k t x + fX P l u x * fH P k t x)) = ∑ B ∈ range (onc P), ob P B * (‖x - ctr (oat P B)‖ * (fR P k t B x * fR P l u B x)) + (od P * (f0 P k t x * f0 P l u x) - osg P / 2 * (fH P k t x * fX P l u x + fX P k t x * fH P l u x))
    simp only [mul_comm (fR P l u _ x)]; /-> ⊢ ∑ x_1 ∈ range (onc P), ob P x_1 * (‖x - ctr (oat P x_1)‖ * (fR P k t x_1 x * fR P l u x_1 x)) + … = … -/ ring
  have q : Q2 (range n) c (oQ P) = Q2 s (c ·.1) fun i j => oel P i.1 i.2 j.1 j.2 := by
    refine Eq.trans ?_ ((sum_lower (range n) (fun k l => c k * oQd P l k * c l) fun k _ l _ => ?_).trans ?_)
    --> ⊢ Q2 (range n) c (oQ P) = ∑ i ∈ range n, ∑ j ∈ range n, if j < i then 2 * (c i * oQd P j i * c j) else if j = i then c i * oQd P j i * c j else 0
    · unfold Q2 oQ; congr! 2; /-> a✝¹ : x✝¹ ∈ range n;  a✝ : x✝ ∈ range n  ⊢ (c x✝¹ * if x✝ < x✝¹ then 2 * oQd P x✝ x✝¹ else if x✝ = x✝¹ then oQd P x✝ x✝¹ else 0) * c x✝ = if x✝ < x✝¹ then 2 * (c x✝¹ * oQd P x✝ x✝¹ * c x✝) else if x✝ = x✝¹ then c x✝¹ * oQd P x✝ x✝¹ * c x✝ else 0 -/ split_ifs <;> ring
    --> k : ℕ;  x✝¹ : k ∈ range n;  l : ℕ;  x✝ : l ∈ range n  ⊢ c k * oQd P l k * c l = c l * oQd P k l * c k
    · have : oQd P l k = oQd P k l := by
        rw [qd, qd, sum_comm]; refine sum_congr rfl fun u _ => sum_congr rfl fun t _ => (hasI_el hP k t l u).eq (hasI_el hP l u k t) fun x => ?_
        --> u : ℕ;  x✝¹ : u ∈ range (o_n P l + 1);  t : ℕ;  x✝ : t ∈ range (o_n P k + 1);  x : Space
        --> ⊢ ∑ B ∈ range (onc P), ob P B * (‖x - ctr (oat P B)‖ * (fR P k t B x * fR P l u B x)) + (od P * (f0 P k t x * f0 P l u x) - osg P / 2 * (fH P k t x * fX P l u x + fX P k t x * fH P l u x)) = ∑ B ∈ range (onc P), ob P B * (‖x - ctr (oat P B)‖ * (fR P l u B x * fR P k t B x)) + (od P * (f0 P l u x * f0 P k t x) - osg P / 2 * (fH P l u x * fX P k t x + fX P l u x * fH P k t x))
        simp only [mul_comm (fR P l u _ x)]; /-> ⊢ … = ∑ x_1 ∈ range (onc P), ob P x_1 * (‖x - ctr (oat P x_1)‖ * (fR P k t x_1 x * fR P l u x_1 x)) + … -/ ring
      simp only [this]; /-> ⊢ c k * oQd P k l * c l = c l * oQd P k l * c k -/ ring
    --> ⊢ ∑ i ∈ range n, ∑ j ∈ range n, c i * oQd P j i * c j = …
    · simp only [Q2, s, sum_sigma, qd, mul_sum, sum_mul]; /-> ⊢ ∑ x ∈ range n, ∑ x_1 ∈ range n, ∑ x_2 ∈ range (o_n P x + 1), ∑ i ∈ range (o_n P x_1 + 1), c x * oel P x x_2 x_1 i * c x_1 = ∑ x ∈ range n, ∑ x_1 ∈ range (o_n P x + 1), ∑ x_2 ∈ range n, ∑ x_3 ∈ range (o_n P x_2 + 1), c x * oel P x x_1 x_2 x_3 * c x_2 -/ exact sum_congr rfl fun k _ => sum_comm
  have hχ (x) : ∑ i ∈ s, c i.1 * fX P i.1 i.2 x = chi P n c x := by simp only [s, sum_sigma, chi, col, mul_sum]
  have hh {f} (hf : Trial f) : HasI (fun x => (∑ i ∈ s, c i.1 * fH P i.1 i.2 x) * f x) (form₁ (oV P) (chi P n c) f) := by
    refine (HasI.sum s fun i _ => (hasI_h (weight_oV P) (opr P i.1 i.2) hf).mul (c i.1 * oX P i.1 i.2)).to (by simp [sum_mul, fH, mul_assoc]) ?_
    --> ⊢ ∑ i ∈ s, c i.fst * oX P i.fst i.snd * form₁ (oV P) (prim (opr P i.fst i.snd)) f = form₁ (oV P) (chi P n c) f
    rw [← form₁_sum (weight_oV P) _ _ (fun _ _ => trial_prim _) hf]; congr 1; ext x; /-> x : Space  ⊢ ∑ i ∈ s, c i.fst * oX P i.fst i.snd * prim (opr P i.fst i.snd) x = chi P n c x -/ simp only [← hχ, fX, mul_assoc]
  let d (k t) := oe P * oX P k t - ∑ B ∈ range (onc P), oA P k t B - oA0 P k t
  have hd : HasI (fun x => (∑ i ∈ s, c i.1 * (d i.1 i.2 * prim (opr P i.1 i.2) x)) * φ x) (∑ k ∈ range n, c k * (otw k 0 * ip (opr P k 0) φ)) := by
    refine (HasI.sum s fun i _ => ((hasI_ip (opr P i.1 i.2) hφ).mul (d i.1 i.2)).mul (c i.1)).to (by simp [sum_mul, mul_assoc]) ?_
    --> ⊢ ∑ i ∈ s, c i.fst * (d i.fst i.snd * ip (opr P i.fst i.snd) φ) = ∑ k ∈ range n, c k * (otw k 0 * ip (opr P k 0) φ)
    have this (k t) : d k t * ip (opr P k t) φ = otw k t * ip (opr P k t) φ := by
      by_cases h : oidx P k t < 272 <;> simp [d, oA0, opr, opm, h, h0]
    simp only [this, s, sum_sigma]; /-> ⊢ ∑ x ∈ range n, ∑ x_1 ∈ range (o_n P x + 1), c x * (otw x x_1 * ip (opr P x x_1) φ) = … -/ simp [sum_range_succ', otw]
  have hq := HasI.sum s fun i _ => HasI.sum s fun j _ => ((hasI_el hP i.1 i.2 j.1 j.2).mul (c i.1)).mul (c j.1)
  --> hq : HasI (fun x => ∑ i ∈ s, ∑ i_1 ∈ s, c i_1.fst * (c i.fst * (∑ B ∈ range (onc P), ob P B * (‖x - ctr (oat P B)‖ * (fR P i.fst i.snd B x * fR P i_1.fst i_1.snd B x)) + (od P * (f0 P i.fst i.snd x * f0 P i_1.fst i_1.snd x) - osg P / 2 * (fH P i.fst i.snd x * fX P i_1.fst i_1.snd x + fX P i.fst i.snd x * fH P i_1.fst i_1.snd x))))) (∑ i ∈ s, ∑ i_1 ∈ s, c i_1.fst * (c i.fst * oel P i.fst i.snd i_1.fst i_1.snd))
  simp only [mul_comm (c _) (c _ * _), ← Q2.eq_1 s (c ·.1)] at hq
  --> hq : HasI (fun x => Q2 s (fun x => c x.fst) fun i j => ∑ B ∈ range (onc P), ob P B * (‖x - ctr (oat P B)‖ * (fR P i.fst i.snd B x * fR P j.fst j.snd B x)) + (od P * (f0 P i.fst i.snd x * f0 P j.fst j.snd x) - osg P / 2 * (fH P i.fst i.snd x * fX P j.fst j.snd x + fX P i.fst i.snd x * fH P j.fst j.snd x))) (Q2 s (fun x => c x.fst) fun i j => oel P i.fst i.snd j.fst j.snd)
  rw [q]
  --> ⊢ (… - Q2 s (fun x => c x.fst) fun i j => oel P i.fst i.snd j.fst j.snd) ≤ …
  refine ((hd.mul _).sub hq).le ((((hh (trial_chi P n c)).mul _).add ((hh hφ).mul _)).add ((hasI_w (weight_pen P) hφ.rapid hφ.rapid).mul _)) ?_
  filter_upwards [ae_ctr] with x hx
  --> x : Space;  hx : ∀ (B : ℕ), 0 < ‖x - ctr B‖  ⊢ (long)
  have sp (k t) : fH P k t x = ∑ B ∈ range (onc P), fR P k t B x + f0 P k t x + d k t * prim (opr P k t) x := by
    simp only [fH, fR, f0, d, oV, sum_add_distrib, sum_sub_distrib, ← sum_mul, sum_ite_eq, mem_range, own_lt, if_true]
    simp only [mul_assoc, ← mul_sum]; ring
  have sp' : ∑ i ∈ s, c i.1 * fH P i.1 i.2 x = ∑ B ∈ range (onc P), ∑ i ∈ s, c i.1 * fR P i.1 i.2 B x + ∑ i ∈ s, c i.1 * f0 P i.1 i.2 x
      + ∑ i ∈ s, c i.1 * (d i.1 i.2 * prim (opr P i.1 i.2) x) := by rw [sum_comm]; /-> ⊢ … = ∑ y ∈ s, ∑ x_1 ∈ range (onc P), c y.fst * fR P y.fst y.snd x_1 x + … + … -/ simp only [sp, mul_add, sum_add_distrib, mul_sum]
  have cs {w : ℝ} (hw : 0 < w) (r : ℝ) : 0 ≤ w * (r * r) + 2 * e * φ x * r + w⁻¹ * (e * φ x) ^ 2 :=
    le_of_le_of_eq (b := (w * r + e * φ x) ^ 2 / w) (by positivity) (by field_simp; /-> w : ℝ;  hw : 0 < w;  r : ℝ  ⊢ (w * r + e * φ x) ^ 2 = w * r * (w * r + e * φ x * 2) + e ^ 2 * φ x ^ 2 -/ ring)
  have a := cs (w := od P) (by unfold od; split_ifs <;> norm_num) (∑ i ∈ s, c i.1 * f0 P i.1 i.2 x)
  --> a : 0 ≤ od P * ((∑ i ∈ s, c i.fst * f0 P i.fst i.snd x) * ∑ i ∈ s, c i.fst * f0 P i.fst i.snd x) + 2 * e * φ x * ∑ i ∈ s, c i.fst * f0 P i.fst i.snd x + (od P)⁻¹ * (e * φ x) ^ 2
  --> ⊢ (long)
  have b := sum_nonneg (s := range (onc P)) fun B _ => cs (w := ob P B * ‖x - ctr (oat P B)‖)
    (mul_pos (by have := Zn_pos B; unfold ob; split_ifs <;> positivity) (hx _)) (∑ i ∈ s, c i.1 * fR P i.1 i.2 B x)
  --> b : 0 ≤ ∑ i ∈ range (onc P), (ob P i * ‖x - ctr (oat P i)‖ * ((∑ i_1 ∈ s, c i_1.fst * fR P i_1.fst i_1.snd i x) * ∑ i_1 ∈ s, c i_1.fst * fR P i_1.fst i_1.snd i x) + 2 * e * φ x * ∑ i_1 ∈ s, c i_1.fst * fR P i_1.fst i_1.snd i x + (ob P i * ‖x - ctr (oat P i)‖)⁻¹ * (e * φ x) ^ 2)
  --> ⊢ (long)
  simp only [sum_add_distrib, ← sum_mul, ← mul_sum, mul_inv] at b
  --> b : 0 ≤ ∑ x_1 ∈ range (onc P), ob P x_1 * ‖x - ctr (oat P x_1)‖ * ((∑ i ∈ s, c i.fst * fR P i.fst i.snd x_1 x) * ∑ i ∈ s, c i.fst * fR P i.fst i.snd x_1 x) + 2 * e * φ x * ∑ i ∈ range (onc P), … + (∑ i ∈ range (onc P), (ob P i)⁻¹ * ‖x - ctr (oat P i)‖⁻¹) * (e * φ x) ^ 2
  --> ⊢ (long)
  simp only [mul_assoc (ob P _)] at b
  --> b : 0 ≤ ∑ x_1 ∈ range (onc P), ob P x_1 * (‖x - ctr (oat P x_1)‖ * …) + … + …  ⊢ (long)
  simp only [Q2_add, Q2_sub, Q2_sum, Q2_const, Q2_mul, hχ, pen, one_div]
  linear_combination a + b - 2 * e * φ x * sp'

theorem crude_count {A : ℕ} (hA : A ≠ 4) : FewBelow Trial (form₁ (oV A)) 0 140 := by
  let J (x : Space) : ℝ := exp (-0.001 * ‖x - ctr A‖ ^ 2)
  have hJ : ContDiff ℝ (⊤ : ℕ∞) J := by fun_prop
  have sJ : Trial J := by fun_prop (disch := positivity)
  have J2 (x) : gw A x = J x ^ 2 := by simp only [J, gw, sq, ← exp_add]; congr 1; /-> ⊢ -2e-3 * (‖x - ctr A‖ * ‖x - ctr A‖) = -1e-3 * (‖x - ctr A‖ * ‖x - ctr A‖) + -1e-3 * (‖x - ctr A‖ * ‖x - ctr A‖) -/ ring
  have d1 (k : Fin 3) : pd (unit k) J = fun x => J x * (-0.002 * (x k - ctr A k)) := by
    ext x; rw [pd_exp (by fun_prop), pd_const_mul, pd_norm_sq]; /-> x : Space  ⊢ rexp (-1e-3 * ‖x - ctr A‖ ^ 2) * (-1e-3 * (2 * (x.ofLp k - (ctr A).ofLp k))) = … -/ ring
  have d2 (k : Fin 3) (x) : pd (unit k) (pd (unit k) J) x = J x * ((0.002 * (x k - ctr A k)) ^ 2 - 0.002) := by
    have : pd (unit k) (fun x : Space => x k - ctr A k) x = 1 := by
      rw [pd, fderiv_sub_const]; erw [(EuclideanSpace.proj (𝕜 := ℝ) k).fderiv]; /-> ⊢ (EuclideanSpace.proj k) (unit k) = 1 -/ simp [unit]
    rw [d1, pd_mul (by fun_prop) (by fun_prop), d1, pd_const_mul, this]; /-> ⊢ (fun x => J x * (-2e-3 * (x.ofLp k - (ctr A).ofLp k))) x * (-2e-3 * (x.ofLp k - (ctr A).ofLp k)) + J x * (-2e-3 * 1) = … -/ ring
  have hZ : (0:ℝ) < 11.25 := by norm_num
  refine fewBelow_trial (weight_oV A) ((isL2Form_form₁ (weight_oV A)).test.fewBelow (hydrogenShells 7)
    (fun q x => hydrogenState 11.25 q (x - ctr A) * J x) (fun q hq => ?_) ?_ fun f hf h0 => ?_)
  --> q : ℕ × ℤ × ℕ;  hq : q ∈ hydrogenShells 7
  --> ⊢ MemLp (fun x => hydrogenState 11.25 q (x - ctr A) * J x) 2 volume
  · have := (trial_hydrogenState hZ hq).tempered
    --> this : Tempered (hydrogenState 11.25 q)
    exact (sJ.tempered_mul (by fun_prop)).memLp
  --> ⊢ #(hydrogenShells 7) ≤ 140
  · have := sum_hydrogenShells 7 fun _ => 1
    --> this : ∑ q ∈ hydrogenShells 7, 1 = ∑ l ∈ range 7, ∑ k ∈ range (2 * l + 1), ∑ j ∈ range (7 - l), 1
    norm_num [sum_range_succ] at this; /-> this : ↑(#(hydrogenShells 7)) = 140 -/ exact_mod_cast this.le
  --> f : Space → ℝ;  hf : Test f
  --> h0 : ∀ a ∈ hydrogenShells 7, ∫ (x : Space), hydrogenState 11.25 a (x - ctr A) * J x * f x = 0
  --> ⊢ 0 * ∫ (x : Space), f x ^ 2 ≤ form₁ (oV A) f f
  have hu : Test fun x => J x * f x := hf.smooth_mul hJ
  have H := hydrogen_shells hZ (ctr A) 7 hu
  --> H : (bohrLevel 11.25 7 * ∫ (x : Space), (J x * f x) ^ 2) - ∑ q ∈ hydrogenShells 7, (bohrLevel 11.25 7 - bohrLevel 11.25 (q.2.2 + q.1)) * (∫ (x : Space), hydrogenState 11.25 q (x - ctr A) * (J x * f x)) ^ 2 ≤ form₁ (fun x => -11.25 / ‖x - ctr A‖) (fun x => J x * f x) fun x => J x * f x
  rw [sum_eq_zero fun q hq => by simp [← mul_assoc, h0 q hq]] at H
  --> H : (bohrLevel 11.25 7 * ∫ (x : Space), (J x * f x) ^ 2) - 0 ≤ form₁ (fun x => -11.25 / ‖x - ctr A‖) (fun x => J x * f x) fun x => J x * f x
  have i (k : Fin 3) := ((hasI (f := fun x => pd (unit k) (fun y => J y * f y) x ^ 2) (by have := hu.pd (unit k); fun_prop)).sub
    (hasI (f := fun x => J x ^ 2 * pd (unit k) f x ^ 2) (Test.smooth_mul (by fun_prop) (hJ.pow 2)).integrable)).add
    (hasI (f := fun x => J x * pd (unit k) (pd (unit k) J) x * f x ^ 2) (Test.smooth_mul (by fun_prop) (by simp only [d2]; fun_prop)).integrable)
  --> i : ∀ (k : Fin 3), HasI (fun x => pd (unit k) (fun y => J y * f y) x ^ 2 - J x ^ 2 * pd (unit k) f x ^ 2 + J x * pd (unit k) (pd (unit k) J) x * f x ^ 2) (((∫ (x : Space), pd (unit k) (fun y => J y * f y) x ^ 2) - ∫ (x : Space), J x ^ 2 * pd (unit k) f x ^ 2) + ∫ (x : Space), J x * pd (unit k) (pd (unit k) J) x * f x ^ 2)
  have := (((hasI_form (V := fun x => -11.25 / ‖x - ctr A‖) (by fun_prop) hu.trial hu.trial).sub ((HasI.sum univ fun k _ => i k).mul (1/2))).sub
    ((hasI_p hu.rapid hu.rapid).mul (bohrLevel 11.25 7))).le (hasI_form (weight_oV A) hf.trial hf.trial) (by
      --> ⊢ ∀ᵐ (x : Space), ∑ k, pd (unit k) (fun x => J x * f x) x * pd (unit k) (fun x => J x * f x) x / 2 + -11.25 / ‖x - ctr A‖ * (J x * f x * (J x * f x)) - 1 / 2 * ∑ i, (pd (unit i) (fun y => J y * f y) x ^ 2 - J x ^ 2 * pd (unit i) f x ^ 2 + J x * pd (unit i) (pd (unit i) J) x * f x ^ 2) - bohrLevel 11.25 7 * (J x * f x * (J x * f x)) ≤ ∑ k, pd (unit k) f x * pd (unit k) f x / 2 + oV A x * (f x * f x)
      filter_upwards [ae_ctr] with x hx
      --> x : Space;  hx : ∀ (B : ℕ), 0 < ‖x - ctr B‖
      have r0 := hx A
      --> r0 : 0 < ‖x - ctr A‖
      have E0 : 0 < gw A x := exp_pos _
      have E1 : gw A x ≤ 1 := exp_le_one_iff.2 (by nlinarith only [r0])
      have k : (1 - gw A x) * 11.25 / ‖x - ctr A‖ ≤ 0.42 - 0.2218 * gw A x := by
        rw [div_le_iff₀ r0]
        --> ⊢ (1 - gw A x) * 11.25 ≤ (0.42 - 0.2218 * gw A x) * ‖x - ctr A‖
        rcases le_or_gt 27 ‖x - ctr A‖ with h | h
        --> h : 27 ≤ ‖x - ctr A‖
        · nlinarith only [h, E0, E1]
        --> h : ‖x - ctr A‖ < 27
        have s2 : 0.002 * ‖x - ctr A‖ ^ 2 < 2 := by nlinarith only [h, r0]
        have e := mul_le_mul_of_nonneg_left ((le_div_iff₀ (sub_pos.2 s2)).1 (exp_le_two_add_div_two_sub (by positivity) s2)) E0.le
        --> e : gw A x * (rexp (2e-3 * ‖x - ctr A‖ ^ 2) * (2 - 2e-3 * ‖x - ctr A‖ ^ 2)) ≤ gw A x * (2 + 2e-3 * ‖x - ctr A‖ ^ 2)
        rw [← mul_assoc, show gw A x * exp (0.002 * ‖x - ctr A‖ ^ 2) = 1 by simp [gw, ← exp_add]] at e
        --> e : 1 * (2 - 2e-3 * ‖x - ctr A‖ ^ 2) ≤ gw A x * (2 + 2e-3 * ‖x - ctr A‖ ^ 2)
        generalize ‖x - ctr A‖ = r at *
        --> r : ℝ;  r0 : 0 < r;  h : r < 27;  s2 : 2e-3 * r ^ 2 < 2
        --> e : 1 * (2 - 2e-3 * r ^ 2) ≤ gw A x * (2 + 2e-3 * r ^ 2)
        --> ⊢ (1 - gw A x) * 11.25 ≤ (0.42 - 0.2218 * gw A x) * r
        refine le_of_mul_le_mul_left ?_ (by positivity : 0 < 2 + 0.002 * r ^ 2)
        --> ⊢ (2 + 2e-3 * r ^ 2) * ((1 - gw A x) * 11.25) ≤ (2 + 2e-3 * r ^ 2) * ((0.42 - 0.2218 * gw A x) * r)
        nlinarith only [mul_le_mul_of_nonneg_left e (by linarith : 0 ≤ 11.25 - 0.2218 * r), mul_nonneg r0.le (sq_nonneg (0.6418 * r - 11.25)), r0]
      have g (k : Fin 3) := add_nonneg (mul_nonneg (sub_nonneg.2 E1) (sq_nonneg (pd (unit k) f x))) (sq_nonneg (J x * f x * (0.002 * (x k - ctr A k))))
      --> g : ∀ (k : Fin 3), 0 ≤ (1 - gw A x) * pd (unit k) f x ^ 2 + (J x * f x * (2e-3 * (x.ofLp k - (ctr A).ofLp k))) ^ 2
      have k' := mul_le_mul_of_nonneg_right k (sq_nonneg (f x))
      --> k' : (1 - gw A x) * 11.25 / ‖x - ctr A‖ * f x ^ 2 ≤ (0.42 - 0.2218 * gw A x) * f x ^ 2
      simp only [oV, oW, onc, oat, oq, oZ, oe, hA, if_false, sum_range_one, Fin.sum_univ_three, d2, bohrLevel, J2, div_eq_mul_inv _ ‖_‖] at g k' ⊢
      --> g : ∀ (k : Fin 3), 0 ≤ (1 - J x ^ 2) * pd (unit k) f x ^ 2 + …
      --> k' : (1 - J x ^ 2) * 11.25 * ‖x - ctr A‖⁻¹ * f x ^ 2 ≤ (0.42 - 0.2218 * J x ^ 2) * f x ^ 2  ⊢ (long)
      push_cast
      linarith only [g 0, g 1, g 2, k', sq_nonneg (J x * f x)])
  --> this : (form₁ (fun x => -11.25 / ‖x - ctr A‖) (fun x => J x * f x) fun x => J x * f x) - 1 / 2 * ∑ i, (((∫ (x : Space), pd (unit i) (fun y => J y * f y) x ^ 2) - ∫ (x : Space), J x ^ 2 * pd (unit i) f x ^ 2) + ∫ (x : Space), J x * pd (unit i) (pd (unit i) J) x * f x ^ 2) - bohrLevel 11.25 7 * ∫ (x : Space), J x * f x * (J x * f x) ≤ form₁ (oV A) f f
  simp only [integral_pd_mul_sq hJ hf, ← sq, sub_sub_cancel_left, neg_add_cancel, sum_const_zero] at this
  --> this : … - 1 / 2 * 0 - bohrLevel 11.25 7 * ∫ (x : Space), (J x * f x) ^ 2 ≤ form₁ (oV A) f f
  linarith only [this, H]

theorem form_add_add {V f g : Space → ℝ} (hV : Weight V) (hf : Trial f) (hg : Trial g) :
    form₁ V (fun x => f x + g x) (fun x => f x + g x) = form₁ V f f + 2 * form₁ V f g + form₁ V g g := by
  rw [form₁_add hV hf hg (hf.add hg), form₁_comm, form₁_add hV hf hg hf, form₁_comm (ψ := fun x => f x + g x), form₁_add hV hf hg hg,
    form₁_comm (φ := g) (ψ := f)]; /-> ⊢ form₁ V f f + form₁ V f g + (form₁ V f g + form₁ V g g) = form₁ V f f + 2 * form₁ V f g + form₁ V g g -/ ring

theorem crude (H : One.Facts) {A : ℕ} (hA : A < 4) {φ : Space → ℝ} (hφ : Trial φ) (h0 : ∀ m < 272, ip m φ = 0) :
    0 ≤ form₁ (oV A) φ φ + ∫ x, pen A x * (φ x * φ x) := by
  obtain ⟨ℓ, hℓ⟩ := crude_count hA.ne
  --> ℓ : (Space → ℝ) →ₗ[ℝ] Fin 140 → ℝ
  --> hℓ : ∀ (f : Space → ℝ), Trial f → ℓ f = 0 → 0 ≤ (fun f => form₁ (oV A) f f - 0 * ∫ (x : Space), f x ^ 2) f
  have p (c) : 0 ≤ Q2 (range 140) c _ := H.1 A hA c
  --> p : ∀ (c : ℕ → ℝ), 0 ≤ Q2 (range 140) c fun k l => -oQ A k l - if k = l then 1e-9 else 0
  simp only [Q2_sub, Q2_neg, Q2_diag] at p
  --> p : ∀ (c : ℕ → ℝ), 0 ≤ -Q2 (range 140) c (oQ A) - 1e-9 * ∑ i ∈ range 140, c i ^ 2
  have k (c e) := one_key hA.le 140 c hφ h0 e
  --> k : ∀ (c : ℕ → ℝ) (e : ℝ), 2 * e * ∑ k ∈ range 140, c k * (otw k 0 * ip (opr A k 0) φ) - Q2 (range 140) c (oQ A) ≤ osg A * form₁ (oV A) (chi A 140 c) (chi A 140 c) + 2 * e * form₁ (oV A) (chi A 140 c) φ + e ^ 2 * ∫ (x : Space), pen A x * (φ x * φ x)
  have z (c : ℕ → ℝ) : ∑ k ∈ range 140, c k * (otw k 0 * ip (opr A k 0) φ) = 0 :=
    sum_eq_zero fun k hk => by simp [otw, show ¬272 ≤ k by have := mem_range.1 hk; /-> c : ℕ → ℝ;  k : ℕ;  hk : k ∈ range 140;  this : k < 140 -/ omega]
  simp only [z, osg, hA.ne, if_false] at k
  --> k : ∀ (c : ℕ → ℝ) (e : ℝ), 2 * e * 0 - Q2 (range 140) c (oQ A) ≤ -1 * … + … + …
  have l (c m) : ℓ (chi A 140 c) m = ∑ k ∈ range 140, c k * ℓ (col A k) m := by
    rw [show chi A 140 c = ∑ k ∈ range 140, c k • col A k by ext; simp [chi]]; /-> ⊢ ℓ (∑ k ∈ range 140, c k • col A k) m = ∑ k ∈ range 140, c k * ℓ (col A k) m -/ simp
  obtain ⟨c, hc⟩ := exists_solve 140 (fun k => ℓ (col A k)) (fun c h => by
    --> c : ℕ → ℝ;  h : ∀ (m : Fin 140), ∑ k ∈ range 140, c k * ℓ (col A k) m = 0
    --> ⊢ ∑ k ∈ range 140, c k ^ 2 ≤ 0
    have := hℓ _ (trial_chi A 140 c) (funext fun m => (l c m).trans (h m))
    --> this : 0 ≤ (fun f => form₁ (oV A) f f - 0 * ∫ (x : Space), f x ^ 2) (chi A 140 c)
    beta_reduce at this
    --> this : 0 ≤ form₁ (oV A) (chi A 140 c) (chi A 140 c) - 0 * ∫ (x : Space), chi A 140 c x ^ 2
    linarith only [this, k c 0, p c]) (-ℓ φ)
  --> c : ℕ → ℝ;  hc : ∀ (m : Fin 140), ∑ k ∈ range 140, c k * ℓ (col A k) m = (-ℓ φ) m
  have := hℓ (fun x => chi A 140 c x + φ x) (by fun_prop) ((ℓ.map_add _ _).trans (by ext m; /-> m : Fin 140  ⊢ (ℓ (chi A 140 c) + ℓ φ) m = 0 m -/ simp [l, hc]))
  --> this : 0 ≤ (fun f => form₁ (oV A) f f - 0 * ∫ (x : Space), f x ^ 2) fun x => chi A 140 c x + φ x
  simp only [form_add_add (weight_oV A) (trial_chi A 140 c) hφ] at this
  --> this : 0 ≤ form₁ (oV A) (chi A 140 c) (chi A 140 c) + 2 * form₁ (oV A) (chi A 140 c) φ + form₁ (oV A) φ φ - 0 * ∫ (x : Space), (chi A 140 c x + φ x) ^ 2
  linarith only [this, k c (-1), p c, sum_nonneg fun i (_ : i ∈ range 140) => sq_nonneg (c i)]

/-- The coefficient of the residual of a tower function. -/
def twr (k : ℕ) (f : Space → ℝ) : ℝ := twn k * ip (k + 1000) f - ∑ m ∈ range 168, twA k m * ip m f

theorem one_body (H : One.Facts) {ψ : Space → ℝ} (hψ : Trial ψ) (z : ℕ → ℝ) :
    Q2 (range 168) (ip · ψ) Mr + 2 * ∑ k ∈ range 480, z k * twr k ψ - Q2 (range 480) z twG ≤ form₁ (oV 4) ψ ψ := by
  have y (m l) : HasI (fun x => prim m x * col 4 l x) (oH 4 m l 2) := by
    have h : oH 4 m l 2 = oHd 4 m l 2 := memo fun h => memo fun k => by rw [oH4, oH5, if_pos k]; /-> h : 4 = 4;  k : oneed m l 2 = 1  ⊢ ∑ t ∈ range (o_n 4 l + 1), ofast m l t 2 = oHd 4 m l 2 -/ rfl
    exact (HasI.sum (range (o_n 4 l + 1)) fun t _ => (hasI_S m (opr 4 l t)).mul (oX 4 l t)).to
      (by simp [col, fX, mul_sum, mul_left_comm]) (by simp [h, oHd, oterm, Om_eq, Od, opr, opm, mul_comm])
  obtain ⟨b, hb⟩ := exists_solve 272 (fun k m => oH 4 m k 2) (fun c h => by
    --> c : ℕ → ℝ;  h : ∀ (m : Fin 272), ∑ k ∈ range 272, c k * oH 4 (↑m) k 2 = 0
    --> ⊢ ∑ k ∈ range 272, c k ^ 2 ≤ 0
    have p : 0 ≤ Q2 (range 272) c _ := H.2.1 c
    --> p : 0 ≤ Q2 (range 272) c fun k l => ∑ m ∈ range 272, oH 4 m k 2 * oYw l m - if k = l then 1e-20 else 0
    simp only [Q2_sub, Q2_diag, Q2_sum, Q2_mul] at p
    --> p : 0 ≤ ∑ x ∈ range 272, (∑ i ∈ range 272, c i * oH 4 x i 2) * ∑ i ∈ range 272, c i * oYw i x - 1e-20 * ∑ i ∈ range 272, c i ^ 2
    rw [sum_eq_zero fun m hm => by rw [h ⟨m, mem_range.1 hm⟩, zero_mul]] at p
    --> p : 0 ≤ 0 - 1e-20 * ∑ i ∈ range 272, c i ^ 2
    linarith only [p]) fun m => ip m ψ - ∑ k ∈ range 480, z k * oH 4 m (272 + k) 2
  --> b : ℕ → ℝ
  --> hb : ∀ (m : Fin 272), ∑ k ∈ range 272, b k * oH 4 (↑m) k 2 = ip (↑m) ψ - ∑ k ∈ range 480, z k * oH 4 (↑m) (272 + k) 2
  let c (k) := if k < 272 then b k else z (k - 272)
  have sp (f : ℕ → ℝ) : ∑ k ∈ range 752, c k * f k = ∑ k ∈ range 272, b k * f k + ∑ k ∈ range 480, z k * f (272 + k) := by
    rw [sum_range_add _ 272 480]; /-> ⊢ ∑ x ∈ range 272, c x * f x + ∑ x ∈ range 480, c (272 + x) * f (272 + x) = … -/ exact congrArg₂ _ (sum_congr rfl fun k hk => by simp [c, mem_range.1 hk]) (by simp [c])
  have sp' (f : ℕ → ℝ) : ∑ k ∈ range 752, c k * (if 272 ≤ k then f k else 0) = ∑ k ∈ range 480, z k * f (272 + k) := by
    rw [sp, sum_eq_zero fun k hk => by simp [(mem_range.1 hk).not_ge]]; /-> ⊢ (0 + ∑ k ∈ range 480, z k * if 272 ≤ 272 + k then f (272 + k) else 0) = ∑ k ∈ range 480, z k * f (272 + k) -/ simp
  let φ (x) := ψ x - chi 4 752 c x
  have hφ : Trial φ := by fun_prop
  have i (m) : ip m φ = ip m ψ - ∑ k ∈ range 752, c k * oH 4 m k 2 :=
    (hasI_ip m hφ).eq ((hasI_ip m hψ).sub (HasI.sum _ fun k _ => (y m k).mul _)) (by simp [φ, chi, mul_sub, mul_sum, mul_left_comm])
  have h0 (m) (h : m < 272) : ip m φ = 0 := by rw [i, sp, hb ⟨m, h⟩]; /-> ⊢ ip m ψ - (ip (↑⟨m, h⟩) ψ - ∑ k ∈ range 480, z k * oH 4 (↑⟨m, h⟩) (272 + k) 2 + ∑ k ∈ range 480, z k * oH 4 m (272 + k) 2) = 0 -/ simp
  have k := one_key le_rfl 752 c hφ h0 1
  --> k : 2 * 1 * ∑ k ∈ range 752, c k * (otw k 0 * ip (opr 4 k 0) φ) - Q2 (range 752) c (oQ 4) ≤ osg 4 * form₁ (oV 4) (chi 4 752 c) (chi 4 752 c) + 2 * 1 * form₁ (oV 4) (chi 4 752 c) φ + 1 ^ 2 * ∫ (x : Space), pen 4 x * (φ x * φ x)
  have e := form_add_add (weight_oV 4) (trial_chi 4 752 c) hφ
  --> e : (form₁ (oV 4) (fun x => chi 4 752 c x + φ x) fun x => chi 4 752 c x + φ x) = form₁ (oV 4) (chi 4 752 c) (chi 4 752 c) + 2 * form₁ (oV 4) (chi 4 752 c) φ + form₁ (oV 4) φ φ
  rw [show (fun x => chi 4 752 c x + φ x) = ψ by simp [φ]] at e
  --> e : form₁ (oV 4) ψ ψ = …
  have F (A) := hasI_form (weight_oV A) hφ hφ
  --> F : ∀ (A : ℕ), HasI (fun x => ∑ k, pd (unit k) φ x * pd (unit k) φ x / 2 + oV A x * (φ x * φ x)) (form₁ (oV A) φ φ)
  have G (A) := hasI_w (weight_pen A) hφ.rapid hφ.rapid
  --> G : ∀ (A : ℕ), HasI (fun x => pen A x * (φ x * φ x)) (∫ (x : Space), pen A x * (φ x * φ x))
  have cr := (sum_nonneg fun A hA => mul_nonneg (Zn_pos A).le (crude H (mem_range.1 hA) hφ h0)).trans_eq
    ((HasI.sum (range 4) fun A _ => ((F A).add (G A)).mul (Zn A)).eq (((F 4).sub (G 4)).mul 9) fun x => by
      --> x : Space
      --> ⊢ ∑ i ∈ range 4, Zn i * (∑ k, pd (unit k) φ x * pd (unit k) φ x / 2 + oV i x * (φ x * φ x) + pen i x * (φ x * φ x)) = 9 * (∑ k, pd (unit k) φ x * pd (unit k) φ x / 2 + oV 4 x * (φ x * φ x) - pen 4 x * (φ x * φ x))
      simp only [sum_range_succ, sum_range_zero, oV, oW, pen, onc, oat, oq, oZ, oe, ob, od, Zn, Nat.reduceEqDiff, ↓reduceIte]; ring)
  --> cr : 0 ≤ 9 * (form₁ (oV 4) φ φ - ∫ (x : Space), pen 4 x * (φ x * φ x))
  have p : 0 ≤ Q2 (range 752) c _ := H.2.2.1 c
  --> p : 0 ≤ Q2 (range 752) c fun k l => -oQ 4 k l - ∑ m ∈ range 168, oY k m * oMY l m + if 272 ≤ k then (if 272 ≤ l then twG (k - 272) (l - 272) else 0) - 2 * twn (k - 272) * oH 4 (k + 728) l 2 else 0
  simp only [Q2_add, Q2_sub, Q2_neg, Q2_sum, Q2_mul] at p
  --> p : 0 ≤ -Q2 (range 752) c (oQ 4) - ∑ x ∈ range 168, (∑ i ∈ range 752, c i * oY i x) * ∑ i ∈ range 752, c i * oMY i x + Q2 (range 752) c fun i j => if 272 ≤ i then (if 272 ≤ j then twG (i - 272) (j - 272) else 0) - 2 * twn (i - 272) * oH 4 (i + 728) j 2 else 0
  have a (m) (h : m ∈ range 168) : ∑ k ∈ range 752, c k * oY k m = ip m ψ :=
    (sub_eq_zero.1 ((i m).symm.trans (h0 m (by have := mem_range.1 h; omega)))).symm
  have e1 : ∑ m ∈ range 168, (∑ k ∈ range 752, c k * oY k m) * ∑ k ∈ range 752, c k * oMY k m =
      Q2 (range 168) (ip · ψ) Mr - 2 * ∑ k ∈ range 480, z k * ∑ m ∈ range 168, twA k m * ip m ψ := by
    simp only [mul_sum (range 168)]
    --> ⊢ … = Q2 (range 168) (fun x => ip x ψ) Mr - 2 * ∑ x ∈ range 480, ∑ i ∈ range 168, z x * (twA x i * ip i ψ)
    rw [sum_comm, Q2, mul_sum, ← sum_sub_distrib]; refine sum_congr rfl fun m hm => ?_
    --> m : ℕ;  hm : m ∈ range 168
    --> ⊢ … = ∑ j ∈ range 168, ip m ψ * Mr m j * ip j ψ - 2 * ∑ x ∈ range 480, z x * (twA x m * ip m ψ)
    simp only [a m hm, oMY, mul_sub, sum_sub_distrib, sp']
    --> ⊢ ip m ψ * ∑ x ∈ range 752, c x * ∑ n ∈ range 168, Mr m n * oY x n - ip m ψ * ∑ k ∈ range 480, z k * (2 * twA (272 + k - 272) m) = …
    refine congrArg₂ _ ?_ (by simp only [mul_sum, Nat.add_sub_cancel_left]; /-> ⊢ ∑ i ∈ range 480, ip m ψ * (z i * (2 * twA i m)) = ∑ i ∈ range 480, 2 * (z i * (twA i m * ip m ψ)) -/ exact sum_congr rfl fun _ _ => by ring)
    --> ⊢ ip m ψ * ∑ x ∈ range 752, c x * ∑ n ∈ range 168, Mr m n * oY x n = ∑ j ∈ range 168, ip m ψ * Mr m j * ip j ψ
    simp only [mul_sum]; rw [sum_comm]; refine sum_congr rfl fun n hn => ?_
    --> n : ℕ;  hn : n ∈ range 168
    --> ⊢ ∑ x ∈ range 752, ip m ψ * (c x * (Mr m n * oY x n)) = ip m ψ * Mr m n * ip n ψ
    rw [← a n hn, mul_sum]; /-> ⊢ ∑ x ∈ range 752, ip m ψ * (c x * (Mr m n * oY x n)) = ∑ i ∈ range 752, ip m ψ * Mr m n * (c i * oY i n) -/ exact sum_congr rfl fun _ _ => by ring
  have ix (k) : 272 + k + 728 = k + 1000 := by omega
  have e2 : Q2 (range 752) c (fun k l => if 272 ≤ k then (if 272 ≤ l then twG (k - 272) (l - 272) else 0) - 2 * twn (k - 272) * oH 4 (k + 728) l 2 else 0)
      = Q2 (range 480) z twG - 2 * ∑ k ∈ range 480, z k * (twn k * ∑ l ∈ range 752, c l * oH 4 (k + 1000) l 2) := by
    have q (s : Finset ℕ) (c f) : Q2 s c f = ∑ l ∈ s, c l * ∑ k ∈ s, c k * f k l := by rw [Q2, sum_comm]; /-> ⊢ ∑ y ∈ s, ∑ x ∈ s, c x * f x y * c y = ∑ l ∈ s, c l * ∑ k ∈ s, c k * f k l -/ simp only [← sum_mul, mul_comm (c _) (Finset.sum _ _)]
    rw [q, q]; simp only [sp', mul_sub, sum_sub_distrib]
    --> ⊢ (∑ x ∈ range 752, c x * ∑ x_1 ∈ range 480, z x_1 * if 272 ≤ x then twG (272 + x_1 - 272) (x - 272) else 0) - ∑ x ∈ range 752, c x * ∑ x_1 ∈ range 480, z x_1 * (2 * twn (272 + x_1 - 272) * oH 4 (272 + x_1 + 728) x 2) = ∑ l ∈ range 480, z l * ∑ k ∈ range 480, z k * twG k l - …
    simp only [mul_ite _ (z _), mul_zero, sum_ite_irrel, sum_const_zero, sp', Nat.add_sub_cancel_left, ix, sub_right_inj]
    --> ⊢ ∑ x ∈ range 752, c x * ∑ x_1 ∈ range 480, z x_1 * (2 * twn x_1 * oH 4 (x_1 + 1000) x 2) = …
    simp only [mul_sum]; rw [sum_comm]; /-> ⊢ ∑ y ∈ range 480, ∑ x ∈ range 752, c x * (z y * (2 * twn y * oH 4 (y + 1000) x 2)) = ∑ x ∈ range 480, ∑ i ∈ range 752, 2 * (z x * (twn x * (c i * oH 4 (x + 1000) i 2))) -/ exact sum_congr rfl fun _ _ => sum_congr rfl fun _ _ => by ring
  rw [e1, e2] at p
  --> p : 0 ≤ -Q2 (range 752) c (oQ 4) - (Q2 (range 168) (fun x => ip x ψ) Mr - 2 * ∑ k ∈ range 480, z k * ∑ m ∈ range 168, twA k m * ip m ψ) + (Q2 (range 480) z twG - 2 * ∑ k ∈ range 480, z k * (twn k * ∑ l ∈ range 752, c l * oH 4 (k + 1000) l 2))
  simp only [otw, true_and, ite_mul, zero_mul, sp', opr, opm, oidx, true_or, if_true, Nat.le_add_right, Nat.add_sub_cancel_left, ix, i, osg,
    mul_sub, sum_sub_distrib] at k
  --> k : 2 * 1 * ∑ x ∈ range 480, z x * (twn x * ip (x + 1000) ψ) - 2 * 1 * ∑ x ∈ range 480, z x * (twn x * ∑ x_1 ∈ range 752, c x_1 * oH 4 (x + 1000) x_1 2) - Q2 (range 752) c (oQ 4) ≤ 1 * … + … + …
  simp only [twr, mul_sub, sum_sub_distrib]
  --> ⊢ Q2 (range 168) (fun x => ip x ψ) Mr + (2 * ∑ x ∈ range 480, z x * (twn x * ip (x + 1000) ψ) - 2 * ∑ x ∈ range 480, z x * ∑ m ∈ range 168, twA x m * ip m ψ) - Q2 (range 480) z twG ≤ form₁ (oV 4) ψ ψ
  linarith only [k, p, e, cr]

end QM
end
end

-- Module Vec
section
noncomputable section
namespace QM
open Real Finset Numerics
open scoped RealInnerProductSpace

macro "sc" x:ident h:ident : tactic => `(tactic| (refine Finset.sum_congr rfl fun $x $h => ?_; try rw [Finset.mem_range] at $h:ident))
macro "sl" x:ident h:ident : tactic => `(tactic| (refine Finset.sum_le_sum fun $x $h => ?_; try rw [Finset.mem_range] at $h:ident))

theorem sum_cut {M : Type*} [AddCommMonoid M] {n m : ℕ} (h : n ≤ m) (f : ℕ → M) :
    ∑ i ∈ range m, (if i < n then f i else 0) = ∑ i ∈ range n, f i := by
  rw [← sum_filter]; congr 1; ext; simp only [mem_filter, mem_range]; omega
theorem sum_prod {M : Type*} [AddCommMonoid M] (n m : ℕ) {N : ℕ} (h : N = n * m) (f : ℕ → M) :
    ∑ i ∈ range N, f i = ∑ i ∈ range n, ∑ j ∈ range m, f (i * m + j) := by
  subst h
  induction n with
  | zero => simp
  | succ n ih => rw [Nat.succ_mul, sum_range_add, ih, sum_range_succ]
theorem sum_app {M : Type*} [AddCommMonoid M] (n m : ℕ) {N : ℕ} (h : N = n + m) (f : ℕ → M) :
    ∑ i ∈ range N, f i = ∑ i ∈ range n, f i + ∑ j ∈ range m, f (n + j) := h ▸ sum_range_add f n m
theorem tri_symm (m n : ℕ) : tri m n = tri n m := by simp only [tri, max_comm, min_comm]

section
variable {V : Type*} [SeminormedAddCommGroup V] [InnerProductSpace ℝ V] (n m : ℕ) (x y : ℕ → V)
def BV (f : ℕ → ℕ → ℝ) : ℝ := ∑ i ∈ range n, ∑ j ∈ range m, f i j * ⟪x i, y j⟫
def QV (f : ℕ → ℕ → ℝ) : ℝ := ∑ i ∈ range n, ∑ j ∈ range n, f i j * ⟪x i, x j⟫
theorem QV_add (f g : ℕ → ℕ → ℝ) : QV n x (fun i j => f i j + g i j) = QV n x f + QV n x g := by
  simp only [QV, add_mul, sum_add_distrib]
theorem QV_sub (f g : ℕ → ℕ → ℝ) : QV n x (fun i j => f i j - g i j) = QV n x f - QV n x g := by
  simp only [QV, sub_mul, sum_sub_distrib]
theorem QV_sum (f : ℕ → ℕ → ℕ → ℝ) : QV n x (fun i j => ∑ k ∈ range m, f k i j) = ∑ k ∈ range m, QV n x (f k) := by
  simp only [QV, sum_mul, sum_comm (s := range n) (t := range m)]
theorem QV_mul (c : ℝ) (f : ℕ → ℕ → ℝ) : QV n x (fun i j => c * f i j) = c * QV n x f := by
  simp only [QV, mul_sum, mul_assoc]
theorem QV_diag (f : ℕ → ℕ → ℝ) : QV n x (fun i j => if i = j then f i j else 0) = ∑ i ∈ range n, f i i * ⟪x i, x i⟫ := by
  sc i hi; /-> i : ℕ;  hi : i < n  ⊢ ∑ j ∈ range n, (fun i j => if i = j then f i j else 0) i j * ⟪x i, x j⟫ = f i i * ⟪x i, x i⟫ -/ simp [hi]
theorem QV_congr {f g : ℕ → ℕ → ℝ} (h : ∀ i < n, ∀ j < n, f i j = g i j) : QV n x f = QV n x g := by
  sc i hi; sc j hj; /-> i : ℕ;  hi : i < n;  j : ℕ;  hj : j < n  ⊢ f i j * ⟪x i, x j⟫ = g i j * ⟪x i, x j⟫ -/ rw [h i hi j hj]
theorem QV_real (c : ℕ → ℝ) (f : ℕ → ℕ → ℝ) : QV n c f = Q2 (range n) c f := by
  sc i hi; sc j hj; simp only [RCLike.inner_apply, conj_trivial]; /-> i : ℕ;  hi : i < n;  j : ℕ;  hj : j < n  ⊢ f i j * (c j * c i) = c i * f i j * c j -/ ring
theorem inner_ss (a b : ℕ → ℝ) : ⟪∑ i ∈ range n, a i • x i, ∑ j ∈ range m, b j • y j⟫ = BV n m x y fun i j => a i * b j := by
  rw [sum_inner]; sc i hi; rw [inner_sum]; sc j hj; /-> i : ℕ;  hi : i < n;  j : ℕ;  hj : j < m  ⊢ ⟪a i • x i, b j • y j⟫ = (fun i j => a i * b j) i j * ⟪x i, y j⟫ -/ rw [real_inner_smul_left, real_inner_smul_right, mul_assoc]
theorem QV_nonneg {f : ℕ → ℕ → ℝ} (h : psd n f) : 0 ≤ QV n x f := by
  obtain ⟨k, v, e⟩ := Matrix.posSemidef_iff_eq_sum_vecMulVec.1 (Matrix.posSemidef_gram ℝ fun i : Fin n => x i)
  --> k : ℕ;  v : Fin k → Fin n → ℝ
  --> e : (Matrix.gram ℝ fun i => x ↑i) = ∑ i, Matrix.vecMulVec (v i) (star (v i))
  have e' (i j : Fin n) : ⟪x i, x j⟫ = ∑ a, v a i * v a j := by
    simpa [Matrix.sum_apply, Matrix.vecMulVec_apply] using congrFun₂ e i j
  simp only [QV, sum_range, e', mul_sum, sum_comm (t := (univ : Finset (Fin k)))]
  --> ⊢ 0 ≤ ∑ y, ∑ x, ∑ x_1, f ↑x ↑x_1 * (v y x * v y x_1)
  refine sum_nonneg fun a _ => (h fun i => if h : i < n then v a ⟨i, h⟩ else 0).trans_eq ?_
  --> a : Fin k;  x✝ : a ∈ univ
  --> ⊢ (∑ i ∈ range n, ∑ j ∈ range n, (if h : i < n then v a ⟨i, h⟩ else 0) * f i j * if h : j < n then v a ⟨j, h⟩ else 0) = ∑ x, ∑ x_1, f ↑x ↑x_1 * (v a x * v a x_1)
  simp only [sum_range, Fin.is_lt, dite_true]; congr! 2; /-> x✝¹ : Fin n;  a✝¹ : x✝¹ ∈ univ;  x✝ : Fin n;  a✝ : x✝ ∈ univ  ⊢ v a ⟨↑x✝¹, ⋯⟩ * f ↑x✝¹ ↑x✝ * v a ⟨↑x✝, ⋯⟩ = f ↑x✝¹ ↑x✝ * (v a x✝¹ * v a x✝) -/ ring
theorem QV_plus {f : ℕ → ℕ → ℝ} (h : ∀ i j, f i j = f j i) :
    QV n (fun i => x i + y i) f = QV n x f + 2 * BV n n x y f + QV n y f := by
  have : BV n n x y f = BV n n y x f := by rw [BV, sum_comm]; sc i hi; sc j hj; /-> i : ℕ;  hi : i < n;  j : ℕ;  hj : j < n  ⊢ f j i * ⟪x j, y i⟫ = f i j * ⟪y i, x j⟫ -/ rw [h, real_inner_comm]
  rw [two_mul]; nth_rw 2 [this]
  --> ⊢ QV n (fun i => x i + y i) f = QV n x f + (BV n n x y f + BV n n y x f) + QV n y f
  simp only [QV, BV, ← sum_add_distrib, inner_add_left, inner_add_right]; congr! 2; /-> a✝¹ : x✝¹ ∈ range n;  a✝ : x✝ ∈ range n  ⊢ f x✝¹ x✝ * (⟪x x✝¹, x x✝⟫ + ⟪y x✝¹, x x✝⟫ + (⟪x x✝¹, y x✝⟫ + ⟪y x✝¹, y x✝⟫)) = f x✝¹ x✝ * ⟪x x✝¹, x x✝⟫ + (f x✝¹ x✝ * ⟪x x✝¹, y x✝⟫ + f x✝¹ x✝ * ⟪y x✝¹, x x✝⟫) + f x✝¹ x✝ * ⟪y x✝¹, y x✝⟫ -/ ring
theorem BV_comp (k l : ℕ) (A B f : ℕ → ℕ → ℝ) :
    BV k l (fun a => ∑ i ∈ range n, A a i • x i) (fun b => ∑ j ∈ range m, B b j • y j) f =
      BV n m x y fun i j => ∑ a ∈ range k, A a i * ∑ b ∈ range l, f a b * B b j := by
  simp only [BV, inner_ss, mul_sum, sum_mul, sum_comm (s := range l) (t := range n), sum_comm (s := range l) (t := range m),
    sum_comm (s := range k) (t := range n), sum_comm (s := range k) (t := range m)]
  --> ⊢ ∑ x_1 ∈ range n, ∑ y_1 ∈ range m, ∑ x_2 ∈ range k, ∑ x_3 ∈ range l, f x_2 x_3 * (A x_2 x_1 * B x_3 y_1 * ⟪x x_1, y y_1⟫) = ∑ x_1 ∈ range n, ∑ x_2 ∈ range m, ∑ x_3 ∈ range k, ∑ i ∈ range l, A x_3 x_1 * (f x_3 i * B i x_2) * ⟪x x_1, y x_2⟫
  congr! 4; /-> a✝³ : x✝³ ∈ range n;  a✝² : x✝² ∈ range m;  a✝¹ : x✝¹ ∈ range k;  a✝ : x✝ ∈ range l  ⊢ f x✝¹ x✝ * (A x✝¹ x✝³ * B x✝ x✝² * ⟪x x✝³, y x✝²⟫) = A x✝¹ x✝³ * (f x✝¹ x✝ * B x✝ x✝²) * ⟪x x✝³, y x✝²⟫ -/ ring

variable {U ι : Type*} (z : ι → U → ℝ) (Z : ι → V)
inductive Lin : (U → ℝ) → V → Prop
  | base (a) : Lin (z a) (Z a)
  | zero : Lin (fun _ => 0) 0
  | add {f v g w} : Lin f v → Lin g w → Lin (fun u => f u + g u) (v + w)
  | smul {f v} : Lin f v → ∀ c : ℝ, Lin (fun u => c * f u) (c • v)
def Qd (q : U → ℝ) (r : ℝ) : Prop := ∀ᶠ I : Finset ι in Filter.atTop, ∃ M : ι → ι → ℝ,
  (∀ u, q u = ∑ a ∈ I, ∑ b ∈ I, M a b * (z a u * z b u)) ∧ r = ∑ a ∈ I, ∑ b ∈ I, M a b * ⟪Z a, Z b⟫
variable {z Z} {f g : U → ℝ} {v w : V} {r s : ℝ}
theorem Qd.zero : Qd z Z (fun _ => 0) 0 := .of_forall fun I => ⟨0, by simp⟩
theorem Qd.add (h : Qd z Z f r) (k : Qd z Z g s) : Qd z Z (fun u => f u + g u) (r + s) := by
  filter_upwards [h, k] with I ⟨M, h1, h2⟩ ⟨N, k1, k2⟩
  --> I : Finset ι;  M : ι → ι → ℝ;  h1 : ∀ (u : U), f u = ∑ a ∈ I, ∑ b ∈ I, M a b * (z a u * z b u)
  --> h2 : r = ∑ a ∈ I, ∑ b ∈ I, M a b * ⟪Z a, Z b⟫;  N : ι → ι → ℝ
  --> k1 : ∀ (u : U), g u = ∑ a ∈ I, ∑ b ∈ I, N a b * (z a u * z b u)
  --> k2 : s = ∑ a ∈ I, ∑ b ∈ I, N a b * ⟪Z a, Z b⟫
  --> ⊢ ∃ M, (∀ (u : U), f u + g u = ∑ a ∈ I, ∑ b ∈ I, M a b * (z a u * z b u)) ∧ r + s = ∑ a ∈ I, ∑ b ∈ I, M a b * ⟪Z a, Z b⟫
  exact ⟨M + N, by simp [h1, h2, k1, k2, add_mul, sum_add_distrib]⟩
theorem Qd.mul (h : Qd z Z f r) (c : ℝ) : Qd z Z (fun u => c * f u) (c * r) := by
  filter_upwards [h] with I ⟨M, h1, h2⟩
  --> I : Finset ι;  M : ι → ι → ℝ;  h1 : ∀ (u : U), f u = ∑ a ∈ I, ∑ b ∈ I, M a b * (z a u * z b u)
  --> h2 : r = ∑ a ∈ I, ∑ b ∈ I, M a b * ⟪Z a, Z b⟫
  --> ⊢ ∃ M, (∀ (u : U), c * f u = ∑ a ∈ I, ∑ b ∈ I, M a b * (z a u * z b u)) ∧ c * r = ∑ a ∈ I, ∑ b ∈ I, M a b * ⟪Z a, Z b⟫
  exact ⟨c • M, by simp [h1, h2, mul_sum, mul_assoc]⟩
theorem Qd.sum {f : ℕ → U → ℝ} {r : ℕ → ℝ} (h : ∀ i, Qd z Z (f i) (r i)) :
    Qd z Z (fun u => ∑ i ∈ range n, f i u) (∑ i ∈ range n, r i) := by
  induction n with
  --> ⊢ Qd z Z (fun u => ∑ i ∈ range 0, f i u) (∑ i ∈ range 0, r i)
  | zero => simpa using Qd.zero
  --> ih : Qd z Z (fun u => ∑ i ∈ range n, f i u) (∑ i ∈ range n, r i)
  --> ⊢ Qd z Z (fun u => ∑ i ∈ range (n + 1), f i u) (∑ i ∈ range (n + 1), r i)
  | succ n ih => simpa only [sum_range_succ] using ih.add (h n)
theorem Lin.mul (h : Lin z Z f v) (k : Lin z Z g w) : Qd z Z (fun u => f u * g u) ⟪v, w⟫ := by
  classical
  induction h with
  --> ⊢ Qd z Z (fun u => (fun x => 0) u * g u) ⟪0, w⟫
  | zero => simpa using Qd.zero
  --> a✝¹ : Lin z Z f✝ v✝;  a✝ : Lin z Z g✝ w✝;  a : Qd z Z (fun u => f✝ u * g u) ⟪v✝, w⟫
  --> b : Qd z Z (fun u => g✝ u * g u) ⟪w✝, w⟫
  --> ⊢ Qd z Z (fun u => (fun u => f✝ u + g✝ u) u * g u) ⟪v✝ + w✝, w⟫
  | add _ _ a b => simpa only [add_mul, inner_add_left] using a.add b
  --> a✝ : Lin z Z f✝ v✝;  c : ℝ;  a : Qd z Z (fun u => f✝ u * g u) ⟪v✝, w⟫
  --> ⊢ Qd z Z (fun u => (fun u => c * f✝ u) u * g u) ⟪c • v✝, w⟫
  | smul _ c a => simpa only [mul_assoc, real_inner_smul_left] using a.mul c
  --> a : ι  ⊢ Qd z Z (fun u => z a u * g u) ⟪Z a, w⟫
  | base a => induction k with
    --> ⊢ Qd z Z (fun u => z a u * (fun x => 0) u) ⟪Z a, 0⟫
    | zero => simpa using Qd.zero
    --> a✝¹ : Lin z Z f✝ v✝;  a✝ : Lin z Z g✝ w✝;  a : Qd z Z (fun u => z a✝² u * f✝ u) ⟪Z a✝², v✝⟫
    --> b : Qd z Z (fun u => z a✝² u * g✝ u) ⟪Z a✝², w✝⟫
    --> ⊢ Qd z Z (fun u => z a✝² u * (fun u => f✝ u + g✝ u) u) ⟪Z a✝², v✝ + w✝⟫
    | add _ _ a b => simpa only [mul_add, inner_add_right] using a.add b
    --> a✝ : Lin z Z f✝ v✝;  c : ℝ;  a : Qd z Z (fun u => z a✝¹ u * f✝ u) ⟪Z a✝¹, v✝⟫
    --> ⊢ Qd z Z (fun u => z a✝¹ u * (fun u => c * f✝ u) u) ⟪Z a✝¹, c • v✝⟫
    | smul _ c a => simpa only [mul_left_comm c, real_inner_smul_right] using a.mul c
    | base b =>
      --> b : ι  ⊢ Qd z Z (fun u => z a u * z b u) ⟪Z a, Z b⟫
      filter_upwards [Filter.eventually_ge_atTop {a}, Filter.eventually_ge_atTop {b}] with I ha hb
      --> I : Finset ι;  ha : {a} ⊆ I;  hb : {b} ⊆ I
      --> ⊢ ∃ M, (∀ (u : U), z a u * z b u = ∑ a ∈ I, ∑ b ∈ I, M a b * (z a u * z b u)) ∧ ⟪Z a, Z b⟫ = ∑ a ∈ I, ∑ b ∈ I, M a b * ⟪Z a, Z b⟫
      exact ⟨fun i j => if j = b then if i = a then 1 else 0 else 0, by simp [singleton_subset_iff.1 ha, singleton_subset_iff.1 hb]⟩
theorem Lin.proj {g : ℕ → U → ℝ} {G : ℕ → V} (hG : ∀ i, Lin z Z (g i) (G i)) (v : V) :
    ∃ f w, Lin z Z f w ∧ (∀ i < n, ⟪v - w, G i⟫ = 0) ∧ ∀ t, (∀ i < n, ⟪t, G i⟫ = 0) → ⟪t, w⟫ = 0 := by
  induction n generalizing v with
  --> ⊢ ∃ f w, Lin z Z f w ∧ (∀ i < 0, ⟪v - w, G i⟫ = 0) ∧ ∀ (t : V), (∀ i < 0, ⟪t, G i⟫ = 0) → ⟪t, w⟫ = 0
  | zero => exact ⟨_, 0, .zero, by simp⟩
  | succ n ih =>
    --> ih : ∀ (v : V), ∃ f w, Lin z Z f w ∧ (∀ i < n, ⟪v - w, G i⟫ = 0) ∧ ∀ (t : V), (∀ i < n, ⟪t, G i⟫ = 0) → ⟪t, w⟫ = 0
    --> ⊢ ∃ f w, Lin z Z f w ∧ (∀ i < n + 1, ⟪v - w, G i⟫ = 0) ∧ ∀ (t : V), (∀ i < n + 1, ⟪t, G i⟫ = 0) → ⟪t, w⟫ = 0
    obtain ⟨f, w, h1, h2, h3⟩ := ih v
    --> f : U → ℝ;  w : V;  h1 : Lin z Z f w;  h2 : ∀ i < n, ⟪v - w, G i⟫ = 0
    --> h3 : ∀ (t : V), (∀ i < n, ⟪t, G i⟫ = 0) → ⟪t, w⟫ = 0
    obtain ⟨f', w', k1, k2, k3⟩ := ih (G n)
    --> f' : U → ℝ;  w' : V;  k1 : Lin z Z f' w';  k2 : ∀ i < n, ⟪G n - w', G i⟫ = 0
    --> k3 : ∀ (t : V), (∀ i < n, ⟪t, G i⟫ = 0) → ⟪t, w'⟫ = 0
    obtain ⟨c, hc⟩ : ∃ c, ⟪v - w, G n - w'⟫ = c * ⟪G n - w', G n - w'⟫ := by
      by_cases e : ⟪G n - w', G n - w'⟫ = 0
      --> e : ⟪G n - w', G n - w'⟫ = 0
      · have := real_inner_mul_inner_self_le (v - w) (G n - w')
        --> this : ⟪v - w, G n - w'⟫ * ⟪v - w, G n - w'⟫ ≤ ⟪v - w, v - w⟫ * ⟪G n - w', G n - w'⟫
        rw [e] at this ⊢; /-> this : ⟪v - w, G n - w'⟫ * ⟪v - w, G n - w'⟫ ≤ ⟪v - w, v - w⟫ * 0  ⊢ ∃ c, ⟪v - w, G n - w'⟫ = c * 0 -/ exact ⟨0, by nlinarith⟩
      --> e : ¬⟪G n - w', G n - w'⟫ = 0
      · exact ⟨_, (div_mul_cancel₀ _ e).symm⟩
    have := h1.add (((hG n).add (k1.smul (-1))).smul c)
    --> this : Lin z Z (fun u => f u + c * (g n u + -1 * f' u)) (w + c • (G n + -1 • w'))
    rw [neg_one_smul, ← sub_eq_add_neg] at this
    --> this : Lin z Z (fun u => f u + c * (g n u + -1 * f' u)) (w + c • (G n - w'))
    refine ⟨_, _, this, fun i hi => ?_, fun t ht => ?_⟩
    --> i : ℕ;  hi : i < n + 1  ⊢ ⟪v - (w + c • (G n - w')), G i⟫ = 0
    · rw [← sub_sub, inner_sub_left, real_inner_smul_left]
      --> ⊢ ⟪v - w, G i⟫ - c * ⟪G n - w', G i⟫ = 0
      rcases Nat.lt_succ_iff_lt_or_eq.1 hi with hi | rfl
      --> hi : i < n
      · simp [h2 i hi, k2 i hi]
      --> ih : ∀ (v : V), ∃ f w, Lin z Z f w ∧ (∀ i_1 < i, ⟪v - w, G i_1⟫ = 0) ∧ ∀ (t : V), (∀ i_1 < i, ⟪t, G i_1⟫ = 0) → ⟪t, w⟫ = 0
      --> h2 : ∀ i_1 < i, ⟪v - w, G i_1⟫ = 0;  h3 : ∀ (t : V), (∀ i_1 < i, ⟪t, G i_1⟫ = 0) → ⟪t, w⟫ = 0
      --> k2 : ∀ i_1 < i, ⟪G i - w', G i_1⟫ = 0;  k3 : ∀ (t : V), (∀ i_1 < i, ⟪t, G i_1⟫ = 0) → ⟪t, w'⟫ = 0
      --> hc : ⟪v - w, G i - w'⟫ = c * ⟪G i - w', G i - w'⟫
      --> this : Lin z Z (fun u => f u + c * (g i u + -1 * f' u)) (w + c • (G i - w'));  hi : i < i + 1
      --> ⊢ ⟪v - w, G i⟫ - c * ⟪G i - w', G i⟫ = 0
      · rw [inner_sub_right, inner_sub_right, k3 _ h2, k3 _ k2] at hc; /-> hc : ⟪v - w, G i⟫ - 0 = c * (⟪G i - w', G i⟫ - 0) -/ linarith
    --> t : V;  ht : ∀ i < n + 1, ⟪t, G i⟫ = 0  ⊢ ⟪t, w + c • (G n - w')⟫ = 0
    · have ht' : ∀ i < n, ⟪t, G i⟫ = 0 := fun i hi => ht i (by omega)
      simp [inner_add_right, inner_sub_right, real_inner_smul_right, h3 t ht', k3 t ht', ht n]
theorem vectorise {e q : U → ℝ} {E : ℝ} {g : ℕ → U → ℝ} {G : ℕ → V} {K : ℕ → ℕ → ℝ}
    (hl : ∀ (I : Finset ι) (M : ι → ι → ℝ), (∀ u, ∑ a ∈ I, ∑ b ∈ I, M a b * (z a u * z b u) ≤ e u) → ∑ a ∈ I, ∑ b ∈ I, M a b * ⟪Z a, Z b⟫ ≤ E)
    (hq : Qd z Z q r) (hG : ∀ i, Lin z Z (g i) (G i)) (hK : psd n K) (hs : ∀ i j, K i j = K j i)
    (h : ∀ u (l : ℕ → ℝ), q u + 2 * ∑ i ∈ range n, l i * g i u - Q2 (range n) l K ≤ e u) :
    r + 2 * ∑ i ∈ range n, ⟪x i, G i⟫ - QV n x K ≤ E := by
  choose f w h1 h2 h3 using fun i => Lin.proj n hG (x i)
  --> f : ℕ → U → ℝ;  w : ℕ → V;  h1 : ∀ (i : ℕ), Lin z Z (f i) (w i)
  --> h2 : ∀ (i i_1 : ℕ), i_1 < n → ⟪x i - w i, G i_1⟫ = 0
  --> h3 : ∀ (i : ℕ) (t : V), (∀ i < n, ⟪t, G i⟫ = 0) → ⟪t, w i⟫ = 0
  obtain ⟨I, M, e1, e2⟩ := Filter.Eventually.exists ((hq.add ((Qd.sum n fun i => (h1 i).mul (hG i)).mul 2)).add
    ((Qd.sum n fun i => Qd.sum n fun j => ((h1 i).mul (h1 j)).mul (K i j)).mul (-1)))
  --> I : Finset ι;  M : ι → ι → ℝ
  --> e1 : ∀ (u : U), (fun u => q u + 2 * ∑ i ∈ range n, f i u * g i u + -1 * ∑ i ∈ range n, ∑ i_1 ∈ range n, K i i_1 * (f i u * f i_1 u)) u = ∑ a ∈ I, ∑ b ∈ I, M a b * (z a u * z b u)
  --> e2 : r + 2 * ∑ i ∈ range n, ⟪w i, G i⟫ + -1 * ∑ i ∈ range n, ∑ i_1 ∈ range n, K i i_1 * ⟪w i, w i_1⟫ = ∑ a ∈ I, ∑ b ∈ I, M a b * ⟪Z a, Z b⟫
  have a := hl I M fun u => by
    --> u : U  ⊢ ∑ a ∈ I, ∑ b ∈ I, M a b * (z a u * z b u) ≤ e u
    rw [← e1]; refine le_of_eq_of_le ?_ (h u (f · u))
    --> ⊢ (fun u => q u + 2 * ∑ i ∈ range n, f i u * g i u + -1 * ∑ i ∈ range n, ∑ i_1 ∈ range n, K i i_1 * (f i u * f i_1 u)) u = q u + 2 * ∑ i ∈ range n, f i u * g i u - Q2 (range n) (fun x => f x u) K
    simp only [Q2, neg_one_mul, ← sub_eq_add_neg]; congr! 3; /-> a✝¹ : x✝¹ ∈ range n;  a✝ : x✝ ∈ range n  ⊢ K x✝¹ x✝ * (f x✝¹ u * f x✝ u) = f x✝¹ u * K x✝¹ x✝ * f x✝ u -/ ring
  --> a : ∑ a ∈ I, ∑ b ∈ I, M a b * ⟪Z a, Z b⟫ ≤ E
  have b := QV_plus n (fun i => x i - w i) w hs
  --> b : QV n (fun i => x i - w i + w i) K = QV n (fun i => x i - w i) K + 2 * BV n n (fun i => x i - w i) w K + QV n w K
  simp only [sub_add_cancel, BV, fun i j => h3 j _ (h2 i), mul_zero, sum_const_zero] at b
  --> b : QV n (fun i => x i) K = QV n (fun i => x i - w i) K + 0 + QV n w K
  have c : ∑ i ∈ range n, ⟪x i, G i⟫ = ∑ i ∈ range n, ⟪w i, G i⟫ := by
    sc i hi; /-> i : ℕ;  hi : i < n  ⊢ ⟪x i, G i⟫ = ⟪w i, G i⟫ -/ rw [← sub_eq_zero, ← inner_sub_left, h2 i i hi]
  rw [← e2] at a; change _ + _ * QV n w K ≤ _ at a
  --> a : r + 2 * ∑ i ∈ range n, ⟪w i, G i⟫ + -1 * QV n w K ≤ E
  linarith [QV_nonneg n (fun i => x i - w i) hK]
end

def RS : Submodule ℝ (Space → ℝ) where
  carrier := {f | Rapid f}
  add_mem' {f g} (h : Rapid f) (k : Rapid g) := show Rapid fun x => f x + g x by fun_prop
  zero_mem' := by
    --> ⊢ 0 ∈ {f | Rapid f}
    have : Rapid fun x => 0 * prim 0 x := by fun_prop
    simp only [zero_mul] at this; /-> this : Rapid fun x => 0 -/ exact this
  smul_mem' c f (h : Rapid f) := show Rapid fun x => c * f x by fun_prop
def fn (f : RS) (x : Space) : ℝ := f.1 x
@[fun_prop] theorem rapid_fn (f : RS) : Rapid (fn f) := f.2
theorem fn_sum (n : ℕ) (c : ℕ → ℝ) (f : ℕ → RS) : fn (∑ i ∈ range n, c i • f i) = fun x => ∑ i ∈ range n, c i * fn (f i) x := by
  ext x; /-> x : Space  ⊢ fn (∑ i ∈ range n, c i • f i) x = ∑ i ∈ range n, c i * fn (f i) x -/ simp [fn]
def pr (m : ℕ) : RS := ⟨prim m, rapid_prim m⟩
theorem fn_pr (m : ℕ) : fn (pr m) = prim m := rfl
def E4 (w : ℕ) (f g h k : RS) : ℝ := two (ker w) (fun x => fn f x * fn g x) fun x => fn h x * fn k x
section
variable (w n : ℕ) (f g h k : RS) (c : ℕ → ℝ) (F : ℕ → RS)
theorem E4_l : E4 w f g h k = E4 w g f h k := by simp only [E4, mul_comm]
theorem E4_r : E4 w f g h k = E4 w f g k h := by simp only [E4, mul_comm]
theorem E4_s : E4 w f g h k = E4 w h k f g := two_comm w (by fun_prop) (by fun_prop)
theorem E4_1 : ∑ i ∈ range n, c i * E4 w (F i) g h k = E4 w (∑ i ∈ range n, c i • F i) g h k := by
  have := interaction_sum_sum (ρ := fun i x => fn (F i) x * fn g x) (σ := fun _ x => fn h x * fn k x) (hasF_ker w).w (range n) (range 1) c 1
    (fun _ _ => by fun_prop) fun _ _ => by fun_prop
  --> this : ∫ (x : Space) (y : Space), ((∑ i ∈ range n, c i * (fn (F i) x * fn g x)) * ∑ j ∈ range 1, 1 j * (fn h y * fn k y)) * ker w (x - y) = ∑ i ∈ range n, c i * ∑ j ∈ range 1, 1 j * ∫ (x : Space) (y : Space), fn (F i) x * fn g x * (fn h y * fn k y) * ker w (x - y)
  simp only [sum_range_one, Pi.one_apply, one_mul] at this
  --> this : ∫ (x : Space) (y : Space), … * (fn h y * fn k y) * ker w (x - y) = ∑ x ∈ range n, c x * ∫ (x_1 : Space) (y : Space), fn (F x) x_1 * fn g x_1 * (fn h y * fn k y) * ker w (x_1 - y)
  simp only [E4, two, ← this, fn_sum]; /-> ⊢ ∫ (x : Space) (y : Space), (∑ i ∈ range n, c i * (fn (F i) x * fn g x)) * (fn h y * fn k y) * ker w (x - y) = ∫ (x : Space) (y : Space), (∑ i ∈ range n, c i * fn (F i) x) * fn g x * (fn h y * fn k y) * ker w (x - y) -/ simp only [sum_mul, mul_assoc]
theorem E4_2 : ∑ i ∈ range n, c i * E4 w g (F i) h k = E4 w g (∑ i ∈ range n, c i • F i) h k := by
  rw [E4_l, ← E4_1]; sc i hi; /-> i : ℕ;  hi : i < n  ⊢ c i * E4 w g (F i) h k = c i * E4 w (F i) g h k -/ rw [E4_l]
theorem E4_3 : ∑ i ∈ range n, c i * E4 w g h (F i) k = E4 w g h (∑ i ∈ range n, c i • F i) k := by
  rw [E4_s, ← E4_1]; sc i hi; /-> i : ℕ;  hi : i < n  ⊢ c i * E4 w g h (F i) k = c i * E4 w (F i) k g h -/ rw [E4_s]
theorem E4_4 : ∑ i ∈ range n, c i * E4 w g h k (F i) = E4 w g h k (∑ i ∈ range n, c i • F i) := by
  rw [E4_s, ← E4_2]; sc i hi; /-> i : ℕ;  hi : i < n  ⊢ c i * E4 w g h k (F i) = c i * E4 w k (F i) g h -/ rw [E4_s]
end
theorem er_eq (H : Integ.Facts) {r s w m n m' n' : ℕ} (hr : rok r w m n = 1) (hs : rok s w m' n' = 1) :
    er r s = E4 w (pr m) (pr n) (pr m') (pr n') := by
  unfold er; split_ifs
  --> h✝ : a_q (r_a s 2) ≤ a_q (r_a r 2)  ⊢ eri r s = E4 w (pr m) (pr n) (pr m') (pr n')
  · exact eri_eq H hr hs
  --> h✝ : ¬a_q (r_a s 2) ≤ a_q (r_a r 2)  ⊢ eri s r = E4 w (pr m) (pr n) (pr m') (pr n')
  · rw [E4_s]; /-> ⊢ eri s r = E4 w (pr m') (pr n') (pr m) (pr n) -/ exact eri_eq H hs hr

end QM
end
end

-- Module Mesh
def Mesh.Facts : Prop :=
  ((Numerics.«mesh» (0 : ℕ)) = (0 : ℝ)) ∧
  (∀ «i» : ℕ, «i» < (Numerics.«sz» (10 : ℕ)) → (∀ «j» : ℕ, «j» < (64 : ℕ) → ((Numerics.«mok» (Numerics.«mpt» «i» «j») (Numerics.«mpt» «i» («j» + (1 : ℕ)))) = (1 : ℕ)))) ∧
  (((0 : ℝ) < (Numerics.«mtail» (Numerics.«mesh» (Numerics.«sz» (10 : ℕ))))) ∧ ((1 : ℝ) < ((Numerics.«mtail» (Numerics.«mesh» (Numerics.«sz» (10 : ℕ)))) * ((0.008 : ℝ) + (Numerics.«mval» (-(0.11 : ℝ)) (0.002 : ℝ) (Numerics.«mesh» (Numerics.«sz» (10 : ℕ)))))))) ∧
  True
section
noncomputable section
namespace QM
open Real Finset Numerics

theorem mval_le (c : ℝ) {g a h t : ℝ} (hg : 0 ≤ g) (h0 : 0 ≤ t) (h1 : t ≤ h) :
    mval c g a + mslope c g a h * t ≤ c * exp (-g * (a + t)) := by
  have e1 := add_one_le_exp (-g * t)
  --> e1 : -g * t + 1 ≤ rexp (-g * t)
  have e2 : exp (-g * t) ≤ 1 - g * t + g ^ 2 * h * t := by
    have a := add_one_le_exp (g * t)
    --> a : g * t + 1 ≤ rexp (g * t)
    have b : exp (g * t) * exp (-g * t) = 1 := by rw [← exp_add]; /-> ⊢ rexp (g * t + -g * t) = 1 -/ simp
    have p := mul_nonneg hg h0
    --> p : 0 ≤ g * t
    nlinarith [mul_le_mul_of_nonneg_right a (exp_pos (-g * t)).le, mul_le_mul_of_nonneg_left e1 p, mul_le_mul_of_nonneg_left h1 (mul_nonneg hg p)]
  have : c + (min c 0 * g ^ 2 * h - c * g) * t ≤ c * exp (-g * t) := by
    rcases le_total c 0 with k | k
    --> k : c ≤ 0
    · rw [min_eq_left k]; /-> ⊢ c + (c * g ^ 2 * h - c * g) * t ≤ c * rexp (-g * t) -/ nlinarith
    --> k : 0 ≤ c
    · rw [min_eq_right k]; /-> ⊢ c + (0 * g ^ 2 * h - c * g) * t ≤ c * rexp (-g * t) -/ nlinarith
  rw [mul_add, exp_add]; unfold mval mslope
  --> ⊢ c * rexp (-g * a) + (min c 0 * g ^ 2 * h - c * g) * rexp (-g * a) * t ≤ c * (rexp (-g * a) * rexp (-g * t))
  linarith [mul_le_mul_of_nonneg_left this (exp_pos (-g * a)).le]

def Ks (s : ℝ) : ℝ := ∑ g ∈ range 26, Kc g * exp (-|Kg g| * s)
def ur (r : ℝ) : ℝ := 1 / r + (0.008 - 0.11 * exp (-0.002 * r ^ 2))
theorem good_mono {k u K U : ℝ} (h : 0 < k) (h1 : 1 ≤ k * u) (a : k ≤ K) (b : u ≤ U) : 0 < K ∧ 1 ≤ K * U := by
  have : 0 < u := by by_contra! c; nlinarith
  exact ⟨by linarith, by nlinarith⟩
theorem mgood_of {k l u v h t : ℝ} (H : mgood k l u v h = 1) (h0 : 0 ≤ t) (h1 : t < h) : 0 < k + l * t ∧ 1 ≤ (k + l * t) * (u + v * t) := by
  obtain ⟨a, b, c, d⟩ := ite_one.1 H
  --> a : 0 < k;  b : 0 < k + l * h;  c : 1 < k * u;  d : 1 < (k + l * h) * (u + v * h)
  have hh : 0 < h := by linarith
  obtain ⟨s, rfl⟩ : ∃ s, t = s * h := ⟨t / h, by field_simp⟩
  --> ⊢ 0 < k + l * (s * h) ∧ 1 ≤ (k + l * (s * h)) * (u + v * (s * h))
  have s0 : 0 ≤ s := by by_contra! c; /-> c : s < 0  ⊢ False -/ nlinarith
  have s1 : 0 < 1 - s := by by_contra! c; /-> c : 1 - s ≤ 0  ⊢ False -/ nlinarith
  rw [show k + l * (s * h) = (1 - s) * k + s * (k + l * h) by ring, show u + v * (s * h) = (1 - s) * u + s * (u + v * h) by ring]
  --> ⊢ 0 < (1 - s) * k + s * (k + l * h) ∧ 1 ≤ ((1 - s) * k + s * (k + l * h)) * ((1 - s) * u + s * (u + v * h))
  clear H h0 h1
  generalize k + l * h = K at *; generalize u + v * h = U at *
  --> K : ℝ;  b : 0 < K;  U : ℝ;  d : 1 < K * U
  --> ⊢ 0 < (1 - s) * k + s * K ∧ 1 ≤ ((1 - s) * k + s * K) * ((1 - s) * u + s * U)
  have u0 : 0 < u := by by_contra! c; nlinarith
  have U0 : 0 < U := by by_contra! c; /-> c : U ≤ 0  ⊢ False -/ nlinarith
  have : 2 ≤ k * U + K * u := 
    le_of_sq_le_sq (by nlinarith [sq_nonneg (k * U - K * u), one_lt_mul c.le d]) (by positivity)
  exact ⟨by positivity, by linarith [mul_le_mul_of_nonneg_left this (mul_nonneg s0 s1.le), mul_le_mul_of_nonneg_left c.le (sq_nonneg (1 - s)), mul_le_mul_of_nonneg_left d.le (sq_nonneg s)]⟩
theorem mok_of {a b r : ℝ} (H : mok a b = 1) (hr : 0 < r) (h0 : a ≤ r ^ 2) (h1 : r ^ 2 < b) : 0 < Ks (r ^ 2) ∧ 1 ≤ Ks (r ^ 2) * ur r := by
  have t0 : 0 ≤ r ^ 2 - a := by linarith
  have t1 : r ^ 2 - a < b - a := by linarith
  obtain ⟨p, q⟩ := mgood_of H t0 t1
  --> p : 0 < ∑ g ∈ range 26, mval (Kc g) |Kg g| a + (∑ g ∈ range 26, mslope (Kc g) |Kg g| a (b - a)) * (r ^ 2 - a)
  --> q : 1 ≤ (∑ g ∈ range 26, mval (Kc g) |Kg g| a + (∑ g ∈ range 26, mslope (Kc g) |Kg g| a (b - a)) * (r ^ 2 - a)) * ((3 * b - a) / (2 * b * √b) + 8e-3 + mval (-0.11) 2e-3 a + (mslope (-0.11) 2e-3 a (b - a) - 1 / (2 * b * √b)) * (r ^ 2 - a))
  refine good_mono p q ?_ ?_
  --> ⊢ ∑ g ∈ range 26, mval (Kc g) |Kg g| a + (∑ g ∈ range 26, mslope (Kc g) |Kg g| a (b - a)) * (r ^ 2 - a) ≤ Ks (r ^ 2)
  · rw [sum_mul, ← sum_add_distrib]; sl g hg
    --> g : ℕ;  hg : g < 26
    --> ⊢ mval (Kc g) |Kg g| a + mslope (Kc g) |Kg g| a (b - a) * (r ^ 2 - a) ≤ Kc g * rexp (-|Kg g| * r ^ 2)
    simpa only [add_sub_cancel] using mval_le (Kc g) (a := a) (abs_nonneg (Kg g)) t0 t1.le
  --> ⊢ (3 * b - a) / (2 * b * √b) + 8e-3 + mval (-0.11) 2e-3 a + (mslope (-0.11) 2e-3 a (b - a) - 1 / (2 * b * √b)) * (r ^ 2 - a) ≤ ur r
  · have e := mval_le (-0.11) (g := 0.002) (a := a) (by norm_num) t0 t1.le
    --> e : mval (-0.11) 2e-3 a + mslope (-0.11) 2e-3 a (b - a) * (r ^ 2 - a) ≤ -0.11 * rexp (-2e-3 * (a + (r ^ 2 - a)))
    rw [add_sub_cancel] at e
    --> e : mval (-0.11) 2e-3 a + mslope (-0.11) 2e-3 a (b - a) * (r ^ 2 - a) ≤ -0.11 * rexp (-2e-3 * r ^ 2)
    have b0 : 0 < b := by nlinarith
    have : (3 * b - a) / (2 * b * √b) - 1 / (2 * b * √b) * (r ^ 2 - a) ≤ 1 / r := by
      obtain ⟨c, c0, rfl⟩ : ∃ c, 0 < c ∧ b = c ^ 2 := ⟨√b, sqrt_pos.2 b0, (sq_sqrt b0.le).symm⟩
      --> ⊢ (3 * c ^ 2 - a) / (2 * c ^ 2 * √(c ^ 2)) - 1 / (2 * c ^ 2 * √(c ^ 2)) * (r ^ 2 - a) ≤ 1 / r
      rw [sqrt_sq c0.le, one_div_mul_eq_div, ← sub_div, div_le_div_iff₀ (by positivity) hr]
      --> ⊢ (3 * c ^ 2 - a - (r ^ 2 - a)) * r ≤ 1 * (2 * c ^ 2 * c)
      have : 0 ≤ (r - c) ^ 2 * (r + 2 * c) := by positivity
      linarith
    unfold ur; /-> ⊢ … ≤ 1 / r + (8e-3 - 0.11 * rexp (-2e-3 * r ^ 2)) -/ linarith
theorem Ks_ur (H : Mesh.Facts) {r : ℝ} (hr : 0 < r) : 0 < Ks (r ^ 2) ∧ 1 ≤ Ks (r ^ 2) * ur r := by
  obtain ⟨h0, h1, ⟨h2, h3⟩, -⟩ := H
  --> h0 : mesh 0 = 0;  h1 : ∀ i < sz 10, ∀ j < 64, mok (mpt i j) (mpt i (j + 1)) = 1
  --> h2 : 0 < mtail (mesh (sz 10))
  --> h3 : 1 < mtail (mesh (sz 10)) * (8e-3 + mval (-0.11) 2e-3 (mesh (sz 10)))
  by_contra c
  --> c : ¬(0 < Ks (r ^ 2) ∧ 1 ≤ Ks (r ^ 2) * ur r)  ⊢ False
  have : ∀ i ≤ sz 10, mesh i ≤ r ^ 2 := fun i hi => by
    --> i : ℕ;  hi : i ≤ sz 10  ⊢ mesh i ≤ r ^ 2
    induction i with
    --> hi : 0 ≤ sz 10  ⊢ mesh 0 ≤ r ^ 2
    | zero => rw [h0]; /-> ⊢ 0 ≤ r ^ 2 -/ positivity
    | succ i ih =>
      --> ih : i ≤ sz 10 → mesh i ≤ r ^ 2;  hi : i + 1 ≤ sz 10  ⊢ mesh (i + 1) ≤ r ^ 2
      have : ∀ j ≤ 64, mpt i j ≤ r ^ 2 := fun j hj => by
        --> j : ℕ;  hj : j ≤ 64  ⊢ mpt i j ≤ r ^ 2
        induction j with
        --> hj : 0 ≤ 64  ⊢ mpt i 0 ≤ r ^ 2
        | zero => simpa [mpt] using ih (by omega)
        --> jh : j ≤ 64 → mpt i j ≤ r ^ 2;  hj : j + 1 ≤ 64  ⊢ mpt i (j + 1) ≤ r ^ 2
        | succ j jh => exact not_lt.1 fun k => c (mok_of (h1 i hi j hj) hr (jh (by omega)) k)
      simpa [mpt] using this 64 le_rfl
  have k := this _ le_rfl
  --> k : mesh (sz 10) ≤ r ^ 2
  have m {c g : ℝ} (hc : c ≤ 0) (hg : 0 ≤ g) : mval c g (mesh (sz 10)) ≤ c * exp (-g * r ^ 2) :=
    mul_le_mul_of_nonpos_left (exp_le_exp.2 (by nlinarith)) hc
  refine c (good_mono h2 h3.le ?_ ?_)
  --> ⊢ mtail (mesh (sz 10)) ≤ Ks (r ^ 2)
  · sl g hg; split_ifs with e
    --> g : ℕ;  hg : g < 26;  e : Kg g = 0  ⊢ Kc g ≤ Kc g * rexp (-|Kg g| * r ^ 2)
    · simp [e]
    --> g : ℕ;  hg : g < 26;  e : ¬Kg g = 0
    --> ⊢ mval (min (Kc g) 0) |Kg g| (mesh (sz 10)) ≤ Kc g * rexp (-|Kg g| * r ^ 2)
    · exact (m (min_le_right _ _) (abs_nonneg _)).trans (mul_le_mul_of_nonneg_right (min_le_left _ _) (exp_pos _).le)
  --> ⊢ 8e-3 + mval (-0.11) 2e-3 (mesh (sz 10)) ≤ ur r
  · unfold ur; /-> ⊢ 8e-3 + mval (-0.11) 2e-3 (mesh (sz 10)) ≤ 1 / r + (8e-3 - 0.11 * rexp (-2e-3 * r ^ 2)) -/ linarith [m (c := -0.11) (g := 0.002) (by norm_num) (by norm_num), one_div_pos.2 hr]

theorem nuclei_eq : nuclei = nucleiOf 4 Zn cen := by
  simp [nuclei, nucleiOf, List.range_succ, Zn, cen]
theorem ctr_eq (a : ℕ) : !₂[cen a 0, cen a 1, cen a 2] = ctr a := by
  ext k; rw [ctr, pt3_app]; /-> k : Fin 3  ⊢ !₂[cen a 0, cen a 1, cen a 2].ofLp k = cen a ↑k -/ fin_cases k <;> rfl
theorem enuc_eq : nuclearRepulsion nuclei = Enuc 4 := by rw [nuclei_eq, nuclearRepulsion_nucleiOf]; /-> ⊢ ∑ a ∈ range 4, ∑ b ∈ range a, Zn a * Zn b / √(∑ k ∈ range 3, (cen a k - cen b k) ^ 2) = Enuc 4 -/ rfl
theorem cdist_eq (a b : ℕ) : ‖ctr a - ctr b‖ ^ 2 = cdist a b := by
  simp [EuclideanSpace.norm_sq_eq, ctr, pt3_app, cdist, sum_range]
theorem pot_ge (x : Config 7) : Cst 4 + ∑ i, oV 4 (x i) + ∑ i, ∑ j ∈ Iio i, ur ‖x i - x j‖ ≤ coulomb nuclei x + nuclearRepulsion nuclei := by
  have o := ((posKernel_gaussian (a := 0.002) (by norm_num)).const_mul (a := 0.11) (by norm_num)).onsager x (range 4) (fun a => 7 * Zn a / 9) ctr
  --> o : ∑ i, (∑ a ∈ range 4, 7 * Zn a / 9 * (0.11 * rexp (-2e-3 * ‖x i - ctr a‖ ^ 2)) - 0.11 * rexp (-2e-3 * ‖x i - x i‖ ^ 2) / 2) - (∑ a ∈ range 4, ∑ b ∈ range 4, 7 * Zn a / 9 * (0.11 * rexp (-2e-3 * ‖ctr a - ctr b‖ ^ 2)) * (7 * Zn b / 9)) / 2 ≤ ∑ i, ∑ j < i, 0.11 * rexp (-2e-3 * ‖x i - x j‖ ^ 2)
  have w (y) : ∑ a ∈ range 4, 7 * Zn a / 9 * (0.11 * exp (-0.002 * ‖y - ctr a‖ ^ 2)) = oW 4 y := by
    simp only [oW, onc, oq, oat, gw, if_true]; sc a ha; /-> a : ℕ;  ha : a < 4  ⊢ 7 * Zn a / 9 * (0.11 * rexp (-2e-3 * ‖y - ctr a‖ ^ 2)) = 0.77 * Zn a / 9 * rexp (-2e-3 * ‖y - ctr a‖ ^ 2) -/ ring
  have c : ∑ i : Fin 7, ∑ j ∈ Iio i, (0.008 : ℝ) = 0.168 := by simp [Fin.sum_univ_seven]; /-> ⊢ 8e-3 + 2 * 8e-3 + 3 * 8e-3 + 4 * 8e-3 + 5 * 8e-3 + 6 * 8e-3 = 0.168 -/ norm_num
  have d (c : ℝ) : ∑ _i : Fin 7, c = 7 * c := by simp
  simp only [w, cdist_eq, sub_self, norm_zero, zero_pow two_ne_zero, mul_zero, exp_zero, sum_sub_distrib, d] at o
  --> o : ∑ x_1, oW 4 (x x_1) - 7 * (0.11 * 1 / 2) - (∑ x ∈ range 4, ∑ x_1 ∈ range 4, 7 * Zn x / 9 * (0.11 * rexp (-2e-3 * cdist x x_1)) * (7 * Zn x_1 / 9)) / 2 ≤ …
  rw [enuc_eq, nuclei_eq]
  --> ⊢ Cst 4 + ∑ i, oV 4 (x i) + ∑ i, ∑ j < i, ur ‖x i - x j‖ ≤ coulomb (nucleiOf 4 Zn cen) x + Enuc 4
  simp only [coulomb, sum_nucleiOf, ctr_eq, Cst, oV, ur, oe, onc, oZ, oat, if_true, sum_add_distrib, sum_sub_distrib, c, d, mul_one_div]
  linarith
theorem weight_ur {N : ℕ} {i j : Fin N} (h : i ≠ j) : Weight fun x : Config N => ur ‖x i - x j‖ := by
  have : Slow fun x : Config N => 0.008 - 0.11 * exp (-0.002 * ‖x i - x j‖ ^ 2) := by fun_prop (disch := positivity)
  exact Weight.add (f := fun x : Config N => 1 / ‖x i - x j‖) (by fun_prop (disch := assumption)) this.weight
theorem energy_ge (up : ℕ) {ψ : Config 7 → ℝ} (hψ : Test ψ) (h1 : ∫ x, ψ x ^ 2 = 1) :
    Cst 4 + ∑ i, ((∫ x, gradSqOf i ψ x) / 2 + ∫ x, oV 4 (x i) * ψ x ^ 2) + ∑ i, ∑ j ∈ Iio i, ∫ x, ur ‖x i - x j‖ * ψ x ^ 2 ≤
      (molecule 7 up nuclei).energy ψ := by
  have W := (regular_molecule 7 up nuclei).weight
  --> W : Weight (molecule 7 up nuclei).potential
  have r : Rapid fun x => ψ x ^ 2 := by have := hψ.rapid; /-> this : Rapid ψ -/ fun_prop
  have I {w : Config 7 → ℝ} (hw : Weight w) := hasI (f := fun x => w x * ψ x ^ 2) (hw.mul_rapid r).integrable
  --> I : ∀ {w : Config 7 → ℝ}, Weight w → HasI (fun x => w x * ψ x ^ 2) (∫ (x : Config 7), w x * ψ x ^ 2)
  have := ((((hasI r.integrable).mul (Cst 4)).add (HasI.sum univ fun i _ => I (w := fun x => oV 4 (x i)) (by have := weight_oV 4; fun_prop))).add
    (HasI.sum univ fun i _ => HasI.sum (Iio i) fun j hj => I (weight_ur (mem_Iio.1 hj).ne'))).le (I W) (.of_forall fun x => by
      --> x : Config 7
      --> ⊢ Cst 4 * ψ x ^ 2 + ∑ i, oV 4 (x i) * ψ x ^ 2 + ∑ i, ∑ i_1 < i, ur ‖x i - x i_1‖ * ψ x ^ 2 ≤ (molecule 7 up nuclei).potential x * ψ x ^ 2
      simp only [← sum_mul, ← add_mul]; /-> ⊢ (Cst 4 + ∑ i, oV 4 (x i) + ∑ i, ∑ i_1 < i, ur ‖x i - x i_1‖) * ψ x ^ 2 ≤ … -/ exact mul_le_mul_of_nonneg_right (pot_ge x) (sq_nonneg _))
  --> this : ((Cst 4 * ∫ (x : Config 7), ψ x ^ 2) + ∑ i, ∫ (x : Config 7), oV 4 (x i) * ψ x ^ 2) + ∑ i, ∑ i_1 < i, ∫ (x : Config 7), ur ‖x i - x i_1‖ * ψ x ^ 2 ≤ ∫ (x : Config 7), (molecule 7 up nuclei).potential x * ψ x ^ 2
  rw [energy_eq W hψ.trial, sum_add_distrib]
  --> ⊢ Cst 4 + (∑ x, (∫ (x_1 : Config 7), gradSqOf x ψ x_1) / 2 + ∑ x, ∫ (x_1 : Config 7), oV 4 (x_1 x) * ψ x_1 ^ 2) + … ≤ ∑ i, (∫ (x : Config 7), gradSqOf i ψ x) / (2 * (molecule 7 up nuclei).mass i) + ∫ (x : Fin 7 → Space), (molecule 7 up nuclei).potential x * ψ x ^ 2
  simp only [show ∀ i, (molecule 7 up nuclei).mass i = 1 from fun _ => rfl, h1, mul_one] at this ⊢
  --> this : (Cst 4 + …) + … ≤ …  ⊢ … ≤ ∑ x, (∫ (x_1 : Config 7), gradSqOf x ψ x_1) / 2 + …
  linarith

end QM
end
end

-- Module Two
def Two.Facts : Prop :=
  (∀ «m» : ℕ, «m» < (168 : ℕ) → (∀ «n» : ℕ, «n» < (168 : ℕ) → ((Numerics.«rok» (Numerics.«tri» «m» «n») (0 : ℕ) «m» «n») = (1 : ℕ)))) ∧
  (∀ «k» : ℕ, «k» < (480 : ℕ) → (∀ «m» : ℕ, «m» < (168 : ℕ) → ((Numerics.«rok» ((((168 : ℕ) * «k») + «m») + (14196 : ℕ)) (0 : ℕ) («k» + (1000 : ℕ)) «m») = (1 : ℕ)))) ∧
  (∀ «k» : ℕ, «k» < (480 : ℕ) → (∀ «l» : ℕ, «l» < (480 : ℕ) → ((Numerics.«rok» ((Numerics.«tri» «k» «l») + (94836 : ℕ)) (0 : ℕ) («k» + (1000 : ℕ)) («l» + (1000 : ℕ))) = (1 : ℕ)))) ∧
  (∀ «S» : ℕ, «S» < (2 : ℕ) → (∀ «i» : ℕ, «i» < (168 : ℕ) → ((0 : ℝ) < (Numerics.«mW» «S» «i» «i»)))) ∧
  (∀ «A» : ℕ, «A» < (4 : ℕ) → (((0 : ℝ) < (Numerics.«twg» «A»)) ∧ (Numerics.psd (120 : ℕ) fun «k» «l» : ℕ => (Numerics.«twGr» «A» (Numerics.«tri» «k» «l»))))) ∧
  True
section
noncomputable section
namespace QM
open Real Finset Numerics MeasureTheory
theorem fn_add (f g : RS) (x : Space) : fn (f + g) x = fn f x + fn g x := rfl
theorem fn_smul (c : ℝ) (f : RS) (x : Space) : fn (c • f) x = c * fn f x := rfl
theorem hasI_fn (f g : RS) : HasI (fun x => fn f x * fn g x) (∫ x, fn f x * fn g x) := hasI_p (rapid_fn f) (rapid_fn g)
def dot : RS →ₗ[ℝ] RS →ₗ[ℝ] ℝ := LinearMap.mk₂ ℝ (fun f g => ∫ x, fn f x * fn g x)
  (fun f g k => (((hasI_fn f k).add (hasI_fn g k)).to (fun x => by rw [fn_add]; ring) rfl).2)
  (fun c f k => (((hasI_fn f k).mul c).to (fun x => by rw [fn_smul]; ring) rfl).2)
  (fun f g k => (((hasI_fn f g).add (hasI_fn f k)).to (fun x => by rw [fn_add]; ring) rfl).2)
  (fun c f k => (((hasI_fn f k).mul c).to (fun x => by rw [fn_smul]; ring) rfl).2)
theorem dot_eq (f g : RS) : dot f g = ∫ x, fn f x * fn g x := rfl
theorem dot_comm (f g : RS) : dot f g = dot g f := by simp only [dot_eq, mul_comm]
theorem dot_pr (m n : ℕ) : dot (pr m) (pr n) = ovl m n := (hasI_S m n).2
def md (S p : ℕ) : RS := ∑ m ∈ range 168, Cm S p m • pr m
def raw (S j : ℕ) : RS := ∑ t ∈ range (c_n S j), c_v S j t • pr (c_i S j t % 168)
theorem m168 (n : ℕ) : n % 168 < 168 := by omega
theorem Ci_eq (S p m : ℕ) : Ci S p m = dot (md S p) (pr m) := by simp [Ci, md, dot_pr, So]
variable {S : ℕ}
theorem md_dot (H : Two.Facts) (hS : S < 2) {p q : ℕ} (hp : p < 168) (hq : q < 168) : dot (md S p) (md S q) = if p = q then 1 else 0 := by
  have := (orbitals_of_gramSchmidt (n := 168) (M := 168) (b := prim) (U := Cm S) (fun p _ => trial_prim p) So (mC S) (mW S)
    (fun p _ q _ => (hasI_S p q).2) (fun j _ i h => by rw [mW, if_pos h]; rfl) (fun i p => by rw [Cm]; rfl) (H.2.2.2.1 S hS)).overlap p hp q hq
  --> this : ∫ (y : Space), combine 168 prim (Cm S) p y * combine 168 prim (Cm S) q y = if p = q then 1 else 0
  rw [← this, dot_eq, md, md, fn_sum, fn_sum]; /-> ⊢ ∫ (x : Space), (fun x => ∑ i ∈ range 168, Cm S p i * fn (pr i) x) x * (fun x => ∑ i ∈ range 168, Cm S q i * fn (pr i) x) x = ∫ (y : Space), combine 168 prim (Cm S) p y * combine 168 prim (Cm S) q y -/ rfl
theorem md_all (H : Two.Facts) (hS : S < 2) {m : ℕ} (hm : m < 168) : ∑ p ∈ range 168, Ci S p m • md S p = pr m := by
  have e : (Matrix.of fun p n : Fin 168 => Cm S p n) * (Matrix.of fun m p : Fin 168 => Ci S p m) = 1 := by
    ext p q
    --> p q : Fin 168  ⊢ ((Matrix.of fun p n => Cm S ↑p ↑n) * Matrix.of fun m p => Ci S ↑p ↑m) p q = 1 p q
    rw [Matrix.mul_apply, Matrix.one_apply]
    --> ⊢ ∑ j, Matrix.of (fun p n => Cm S ↑p ↑n) p j * Matrix.of (fun m p => Ci S ↑p ↑m) j q = if p = q then 1 else 0
    simp only [Matrix.of_apply, Fin.ext_iff]
    --> ⊢ ∑ j, Cm S ↑p ↑j * Ci S ↑q ↑j = if ↑p = ↑q then 1 else 0
    rw [← md_dot H hS p.2 q.2, dot_comm, ← Finset.sum_range fun n => Cm S p n * Ci S q n, md.eq_1 S p]
    --> ⊢ ∑ i ∈ range 168, Cm S (↑p) i * Ci S (↑q) i = (dot (md S ↑q)) (∑ m ∈ range 168, Cm S (↑p) m • pr m)
    simp [Ci_eq]
  have k : ∀ n ∈ range 168, (∑ p ∈ range 168, Ci S p m * Cm S p n) • pr n = if m = n then pr n else 0 := fun n hn => by
    --> n : ℕ;  hn : n ∈ range 168
    --> ⊢ (∑ p ∈ range 168, Ci S p m * Cm S p n) • pr n = if m = n then pr n else 0
    have := Matrix.ext_iff.2 (mul_eq_one_comm.1 e) ⟨m, hm⟩ ⟨n, mem_range.1 hn⟩
    --> this : ((Matrix.of fun m p => Ci S ↑p ↑m) * Matrix.of fun p n => Cm S ↑p ↑n) ⟨m, hm⟩ ⟨n, ⋯⟩ = 1 ⟨m, hm⟩ ⟨n, ⋯⟩
    simp only [Matrix.mul_apply, Matrix.one_apply, Matrix.of_apply, Fin.ext_iff] at this
    --> this : ∑ j, Ci S (↑j) m * Cm S (↑j) n = if m = n then 1 else 0
    rw [Finset.sum_range, this]; /-> ⊢ (if m = n then 1 else 0) • pr n = if m = n then pr n else 0 -/ simp
  simp only [md, smul_sum, smul_smul]
  --> ⊢ ∑ p ∈ range 168, ∑ x ∈ range 168, (Ci S p m * Cm S p x) • pr x = pr m
  rw [sum_comm]; simp only [← sum_smul]
  --> ⊢ ∑ x ∈ range 168, (∑ i ∈ range 168, Ci S i m * Cm S i x) • pr x = pr m
  rw [sum_congr rfl k]; /-> ⊢ (∑ x ∈ range 168, if m = x then pr x else 0) = pr m -/ simp [hm]
theorem md_core {i : ℕ} (hi : i < 4) : ∑ a ∈ range 4, mT S i a • raw S a = md S i := by
  have e (p : ℕ) : Cm S i p = ∑ a ∈ range 4, mT S i a * mC S a p := by
    induction i using Nat.strong_induction_on with | _ i ih =>
    --> ih : ∀ m < i, m < 4 → Cm S m p = ∑ a ∈ range 4, mT S m a * mC S a p
    have : ∀ a, mT S i a = ((if i = a then 1 else 0) - ∑ k ∈ range i, mw S k i * mT S k a) / √(mW S i i) := fun a => by rw [mT]
    rw [Cm, sum_congr rfl fun k hk => by rw [ih k (mem_range.1 hk) (by have := mem_range.1 hk; /-> k : ℕ;  hk : k ∈ range i;  this : k < i  ⊢ k < 4 -/ omega)]]
    --> ⊢ (mC S i p - ∑ k ∈ range i, mw S k i * ∑ a ∈ range 4, mT S k a * mC S a p) / √(mW S i i) = ∑ a ∈ range 4, mT S i a * mC S a p
    simp only [this, div_mul_eq_mul_div, ← sum_div, sub_mul, sum_sub_distrib, sum_mul, mul_sum, mul_assoc]
    --> ⊢ (mC S i p - ∑ x ∈ range i, ∑ i_1 ∈ range 4, mw S x i * (mT S x i_1 * mC S i_1 p)) / √(mW S i i) = (∑ x ∈ range 4, (if i = x then 1 else 0) * mC S x p - ∑ x ∈ range 4, ∑ x_1 ∈ range i, mw S x_1 i * (mT S x_1 x * mC S x p)) / √(mW S i i)
    rw [sum_comm]; /-> ⊢ (mC S i p - ∑ y ∈ range 4, ∑ x ∈ range i, mw S x i * (mT S x y * mC S y p)) / √(mW S i i) = … -/ simp [hi]
  simp only [md, e, sum_smul]
  --> ⊢ ∑ a ∈ range 4, mT S i a • raw S a = ∑ x ∈ range 168, ∑ i_1 ∈ range 4, (mT S i i_1 * mC S i_1 x) • pr x
  rw [sum_comm]; sc a ha
  --> a : ℕ;  ha : a < 4  ⊢ mT S i a • raw S a = ∑ x ∈ range 168, (mT S i a * mC S a x) • pr x
  simp only [← smul_smul, ← smul_sum, mC, if_pos ha, sum_smul]
  --> ⊢ mT S i a • raw S a = mT S i a • ∑ x ∈ range 168, ∑ i ∈ range (c_n S a), (if c_i S a i % 168 = x then c_v S a i else 0) • pr x
  rw [sum_comm]; /-> ⊢ mT S i a • raw S a = mT S i a • ∑ y ∈ range (c_n S a), ∑ x ∈ range 168, (if c_i S a y % 168 = x then c_v S a y else 0) • pr x -/ simp [raw, m168]
inductive PF : ((RS → RS → ℝ) → ℝ) → Prop
  | ev (f g : RS) : PF fun B => B f g
  | zero : PF fun _ => 0
  | add {L M} : PF L → PF M → PF fun B => L B + M B
  | mul {L} : PF L → ∀ c : ℝ, PF fun B => c * L B
section
variable {L M : (RS → RS → ℝ) → ℝ}
theorem PF.sum (n : ℕ) {L : ℕ → (RS → RS → ℝ) → ℝ} (h : ∀ i, PF (L i)) : PF fun B => ∑ i ∈ range n, L i B := by
  induction n with
  --> ⊢ PF fun B => ∑ i ∈ range 0, L i B
  | zero => exact .zero
  --> ih : PF fun B => ∑ i ∈ range n, L i B  ⊢ PF fun B => ∑ i ∈ range (n + 1), L i B
  | succ n ih => simp only [sum_range_succ]; /-> ⊢ PF fun B => ∑ i ∈ range n, L i B + L n B -/ exact ih.add (h n)
theorem PF.lin (h : PF L) (a b : ℝ) (A B : RS → RS → ℝ) : L (fun f g => a * A f g + b * B f g) = a * L A + b * L B := by
  induction h <;> simp only [*] <;> ring
theorem PF.smul (h : PF L) (a : ℝ) (A : RS → RS → ℝ) : L (fun f g => a * A f g) = a * L A := by simpa using h.lin a 0 A A
theorem PF.comm (h : PF L) (k : PF M) (F : RS → RS → RS → RS → ℝ) : L (fun a b => M (F a b)) = M fun f g => L fun a b => F a b f g := by
  induction h with
  --> f g : ↥RS
  --> ⊢ ((fun B => B f g) fun a b => M (F a b)) = M fun f_1 g_1 => (fun B => B f g) fun a b => F a b f_1 g_1
  | ev f g => rfl
  --> ⊢ ((fun x => 0) fun a b => M (F a b)) = M fun f g => (fun x => 0) fun a b => F a b f g
  | zero => simpa using (k.smul 0 0).symm
  --> A B : (↥RS → ↥RS → ℝ) → ℝ;  a✝¹ : PF A;  a✝ : PF B
  --> i : (A fun a b => M (F a b)) = M fun f g => A fun a b => F a b f g
  --> j : (B fun a b => M (F a b)) = M fun f g => B fun a b => F a b f g
  --> ⊢ ((fun B_1 => A B_1 + B B_1) fun a b => M (F a b)) = M fun f g => (fun B_1 => A B_1 + B B_1) fun a b => F a b f g
  | @add A B _ _ i j => simpa [i, j] using (k.lin 1 1 (fun f g => A fun a b => F a b f g) fun f g => B fun a b => F a b f g).symm
  --> a✝ : PF L✝;  c : ℝ;  i : (L✝ fun a b => M (F a b)) = M fun f g => L✝ fun a b => F a b f g
  --> ⊢ ((fun B => c * L✝ B) fun a b => M (F a b)) = M fun f g => (fun B => c * L✝ B) fun a b => F a b f g
  | mul _ c i => simp only [i, k.smul]
theorem PF.sums (h : PF L) (n : ℕ) (c : ℕ → ℝ) (A : ℕ → RS → RS → ℝ) : ∑ i ∈ range n, c i * L (A i) = L fun f g => ∑ i ∈ range n, c i * A i f g := by
  induction h with
  --> f g : ↥RS
  --> ⊢ ∑ i ∈ range n, c i * (fun B => B f g) (A i) = (fun B => B f g) fun f g => ∑ i ∈ range n, c i * A i f g
  | ev f g => rfl
  --> ⊢ ∑ i ∈ range n, c i * (fun x => 0) (A i) = (fun x => 0) fun f g => ∑ i ∈ range n, c i * A i f g
  | zero => simp
  --> a✝¹ : PF L✝;  a✝ : PF M✝
  --> i : ∑ i ∈ range n, c i * L✝ (A i) = L✝ fun f g => ∑ i ∈ range n, c i * A i f g
  --> j : ∑ i ∈ range n, c i * M✝ (A i) = M✝ fun f g => ∑ i ∈ range n, c i * A i f g
  --> ⊢ ∑ i ∈ range n, c i * (fun B => L✝ B + M✝ B) (A i) = (fun B => L✝ B + M✝ B) …
  | add _ _ i j => simp only [mul_add, sum_add_distrib, i, j]
  --> a✝ : PF L✝;  d : ℝ;  i : ∑ i ∈ range n, c i * L✝ (A i) = L✝ fun f g => ∑ i ∈ range n, c i * A i f g
  --> ⊢ ∑ i ∈ range n, c i * (fun B => d * L✝ B) (A i) = (fun B => d * L✝ B) fun f g => ∑ i ∈ range n, c i * A i f g
  | mul _ d i => simp only [mul_left_comm _ d, ← mul_sum, i]
theorem PF.int (h : PF L) {F : RS → RS → Config 2 → ℝ} {v : RS → RS → ℝ} (k : ∀ f g, HasI (F f g) (v f g)) : HasI (fun y => L fun f g => F f g y) (L v) := by
  induction h with
  --> f g : ↥RS  ⊢ HasI (fun y => (fun B => B f g) fun f g => F f g y) ((fun B => B f g) v)
  | ev f g => exact k f g
  --> ⊢ HasI (fun y => (fun x => 0) fun f g => F f g y) ((fun x => 0) v)
  | zero => exact ⟨integrable_zero _ _ _, by simp⟩
  --> a✝¹ : PF L✝;  a✝ : PF M✝;  i : HasI (fun y => L✝ fun f g => F f g y) (L✝ v)
  --> j : HasI (fun y => M✝ fun f g => F f g y) (M✝ v)
  --> ⊢ HasI (fun y => (fun B => L✝ B + M✝ B) fun f g => F f g y) ((fun B => L✝ B + M✝ B) v)
  | add _ _ i j => exact i.add j
  --> a✝ : PF L✝;  d : ℝ;  i : HasI (fun y => L✝ fun f g => F f g y) (L✝ v)
  --> ⊢ HasI (fun y => (fun B => d * L✝ B) fun f g => F f g y) ((fun B => d * L✝ B) v)
  | mul _ d i => exact i.mul d
end
def GS (S e : ℕ) (B : RS → RS → ℝ) : ℝ := ∑ m ∈ range 168, ∑ t ∈ range (s_n S e m), s_v (s_o S e m + t) * B (pr m) (pr (s_i (s_o S e m + t) % 168))
def GTw (A : ℕ) (B : RS → RS → ℝ) : ℝ := ∑ k ∈ range 120, tww (A * 120 + k) * B (pr (A * 120 + k + 1000)) (pr (A * 120 + k + 1000))
def GX (S e : ℕ) (B : RS → RS → ℝ) : ℝ := if e < 18 then GS S e B else if e < 36 then GS S (e - 18) (fun f g => B g f) else GTw (e - 36) B
def GY (S x : ℕ) (B : RS → RS → ℝ) : ℝ := if x < 1344 then B (md S (bp1 x)) (md S (bp2 x)) else GX S (x - 1344) B
theorem pf_GX (S e : ℕ) : PF (GX S e) := by
  unfold GX GS GTw; split_ifs
  --> h✝ : e < 18
  --> ⊢ PF fun B => ∑ m ∈ range 168, ∑ t ∈ range (s_n S e m), s_v (s_o S e m + t) * B (pr m) (pr (s_i (s_o S e m + t) % 168))
  iterate 2 exact .sum _ fun _ => .sum _ fun _ => (PF.ev _ _).mul _
  --> h✝¹ : ¬e < 18;  h✝ : ¬e < 36
  --> ⊢ PF fun B => ∑ k ∈ range 120, tww ((e - 36) * 120 + k) * B (pr ((e - 36) * 120 + k + 1000)) (pr ((e - 36) * 120 + k + 1000))
  exact .sum _ fun _ => (PF.ev _ _).mul _
theorem pf_GY (S x : ℕ) : PF (GY S x) := by
  unfold GY; split_ifs
  --> h✝ : x < 1344  ⊢ PF fun B => B (md S (bp1 x)) (md S (bp2 x))
  exacts [.ev _ _, pf_GX _ _]
def KK (S x y : ℕ) : ℝ := GY S x fun a b => GY S y fun f g => E4 0 f a g b
theorem KK_symm (S x y : ℕ) : KK S x y = KK S y x := by
  rw [KK, (pf_GY S x).comm (pf_GY S y), KK]; congr! 6; /-> x✝³ x✝² x✝¹ x✝ : ↥RS  ⊢ E4 0 x✝³ x✝¹ x✝² x✝ = E4 0 x✝¹ x✝³ x✝ x✝² -/ rw [E4_l, E4_r]
def EW (w : ℕ) (f g h k : RS) : ℝ := if w = 0 then E4 0 f g h k else E4 0 f h g k
variable (I : Integ.Facts) (H : Two.Facts)
include I H
theorem KEs_eq {a b c d : ℕ} (ha : a < 168) (hb : b < 168) (hc : c < 168) (hd : d < 168) :
    KEs (tri a b) (tri c d) = E4 0 (pr a) (pr b) (pr c) (pr d) := by
  have e {i j : ℕ} (h : j ≤ i) : KEl i j = er i j := by simp only [KEl, KEt]; /-> ⊢ (if i < 7098 then if j ≤ i then er i j else er (14195 - i) (14196 - j) else if i < 14196 then if 14196 - j ≤ 14195 - i then er (14195 - i) (14196 - j) else er (14195 - (14195 - i)) (14196 - (14196 - j)) else er i j) = er i j -/ split_ifs <;> first | omega | (congr 1 <;> omega)
  rw [KEs]; split_ifs with h
  --> h : tri c d ≤ tri a b  ⊢ KEl (tri a b) (tri c d) = E4 0 (pr a) (pr b) (pr c) (pr d)
  · rw [e h, er_eq I (H.1 a ha b hb) (H.1 c hc d hd)]
  --> h : ¬tri c d ≤ tri a b  ⊢ KEl (tri c d) (tri a b) = E4 0 (pr a) (pr b) (pr c) (pr d)
  · rw [e (by omega), er_eq I (H.1 c hc d hd) (H.1 a ha b hb), E4_s]
theorem B5_eq (w p q : ℕ) {i j : ℕ} (hi : i < 4) (hj : j < 4) : B5 S w p q i j = EW w (md S p) (md S q) (md S i) (md S j) := by
  have e1 {m n i j : ℕ} (hm : m ∈ range 168) (hn : n ∈ range 168) (h : j ≤ i) : B1 m n S w i j = EW w (pr m) (pr n) (raw S i) (raw S j) := by
    rw [mem_range] at hm hn
    --> hm : m < 168;  hn : n < 168
    by_cases k : w = 0 <;> simp only [B1, B0, EW, k, h, if_true, if_false, KEs_eq I H, hm, hn, m168, E4_4, E4_3, E4_2, raw]
  have e3 {i j : ℕ} (p q : ℕ) (h : j ≤ i) : B3 q S w i j p = EW w (md S p) (md S q) (raw S i) (raw S j) := by
    simp +contextual only [B3, B2, h, if_true, e1]
    --> ⊢ ∑ x ∈ range 168, Cm S p x * ∑ x_1 ∈ range 168, Cm S q x_1 * EW w (pr x) (pr x_1) (raw S i) (raw S j) = …
    by_cases k : w = 0 <;> simp only [EW, k, if_true, if_false, E4_1, E4_3, E4_2, md]
  have e4 (i j : ℕ) : B4 S w p q i j = EW w (md S p) (md S q) (raw S i) (raw S j) := by
    rw [B4]; split_ifs with h
    --> h : j ≤ i  ⊢ B3 q S w i j p = EW w (md S p) (md S q) (raw S i) (raw S j)
    · exact e3 p q h
    --> h : ¬j ≤ i  ⊢ B3 p S w j i q = EW w (md S p) (md S q) (raw S i) (raw S j)
    rw [e3 q p (by omega), EW, EW]; split_ifs
    --> h✝ : w = 0  ⊢ E4 0 (md S q) (md S p) (raw S j) (raw S i) = E4 0 (md S p) (md S q) (raw S i) (raw S j)
    · rw [E4_l, E4_r]
    --> h✝ : ¬w = 0
    --> ⊢ E4 0 (md S q) (raw S j) (md S p) (raw S i) = E4 0 (md S p) (raw S i) (md S q) (raw S j)
    · rw [E4_s]
  simp only [B5, e4]
  --> ⊢ ∑ x ∈ range 4, mT S i x * ∑ x_1 ∈ range 4, mT S j x_1 * EW w (md S p) (md S q) (raw S x) (raw S x_1) = …
  by_cases k : w = 0 <;> simp only [EW, k, if_true, if_false, E4_4, E4_3, E4_2, md_core hi, md_core hj]
theorem KF_eq {e k l : ℕ} (he : e < 40) (hk : k < 168) (hl : l < 168) : KF S e k l = GX S e fun f g => E4 0 f (pr k) g (pr l) := by
  unfold KF GX; split_ifs with a b c
  --> a : e < 18  ⊢ KFt k l S e = GS S e fun f g => E4 0 f (pr k) g (pr l)
  · simp +contextual only [KFt, GS]; sc m hm; sc t ht; /-> m : ℕ;  hm : m < 168;  t : ℕ;  ht : t < s_n S e m  ⊢ s_v (s_o S e m + t) * KEs (tri m k) (tri (s_i (s_o S e m + t) % 168) l) = s_v (s_o S e m + t) * E4 0 (pr m) (pr k) (pr (s_i (s_o S e m + t) % 168)) (pr l) -/ rw [KEs_eq I H hm hk (m168 _) hl]
  --> a : ¬e < 18;  b : e < 36
  --> ⊢ KFt l k S (e - 18) = GS S (e - 18) fun f g => (fun f g => E4 0 f (pr k) g (pr l)) g f
  · simp +contextual only [KFt, GS]; sc m hm; sc t ht; /-> m : ℕ;  hm : m < 168;  t : ℕ;  ht : t < s_n S (e - 18) m  ⊢ s_v (s_o S (e - 18) m + t) * KEs (tri m l) (tri (s_i (s_o S (e - 18) m + t) % 168) k) = s_v (s_o S (e - 18) m + t) * E4 0 (pr (s_i (s_o S (e - 18) m + t) % 168)) (pr k) (pr m) (pr l) -/ rw [KEs_eq I H hm hl (m168 _) hk, E4_s]
  --> a : ¬e < 18;  b : ¬e < 36;  c : l ≤ k
  --> ⊢ TKt k l (e - 36) = GTw (e - 36) fun f g => E4 0 f (pr k) g (pr l)
  · simp only [TKt, GTw, if_pos c]; sc m hm; /-> m : ℕ;  hm : m < 120  ⊢ tww ((e - 36) * 120 + m) * er (168 * ((e - 36) * 120 + m) + k + 14196) (168 * ((e - 36) * 120 + m) + l + 14196) = tww ((e - 36) * 120 + m) * E4 0 (pr ((e - 36) * 120 + m + 1000)) (pr k) (pr ((e - 36) * 120 + m + 1000)) (pr l) -/ rw [er_eq I (H.2.1 _ (by omega) k hk) (H.2.1 _ (by omega) l hl)]
  --> a : ¬e < 18;  b : ¬e < 36;  c : ¬l ≤ k
  --> ⊢ TKt l k (e - 36) = GTw (e - 36) fun f g => E4 0 f (pr k) g (pr l)
  · simp only [TKt, GTw, if_pos (not_le.1 c).le]; sc m hm; /-> m : ℕ;  hm : m < 120  ⊢ tww ((e - 36) * 120 + m) * er (168 * ((e - 36) * 120 + m) + l + 14196) (168 * ((e - 36) * 120 + m) + k + 14196) = tww ((e - 36) * 120 + m) * E4 0 (pr ((e - 36) * 120 + m + 1000)) (pr k) (pr ((e - 36) * 120 + m + 1000)) (pr l) -/ rw [er_eq I (H.2.1 _ (by omega) l hl) (H.2.1 _ (by omega) k hk), E4_s]
theorem KGt_eq {x y : ℕ} (h : x ≤ y) (hy : y < 1384) : KGt x y S = KK S x y := by
  have m4 (n : ℕ) : n % 4 < 4 := by omega
  have e {k l : ℕ} (hk : k ∈ range 168) (hl : l ∈ range 168) := KF_eq (S := S) I H (e := y - 1344) (by omega) (mem_range.1 hk) (mem_range.1 hl)
  --> e : ∀ {k l : ℕ}, k ∈ range 168 → l ∈ range 168 → KF S (y - 1344) k l = GX S (y - 1344) fun f g => E4 0 f (pr k) g (pr l)
  rw [KGt, if_neg (by omega)]; split_ifs with a b c
  --> a : y < 1344  ⊢ Kbb S x y = KK S x y
  · simp only [KK, GY, if_pos a, if_pos (h.trans_lt a), Kbb, B5_eq I H _ _ _ (m4 _) (m4 _), EW, bp1, bp2, if_true, one_ne_zero, if_false]
    --> ⊢ (if x % 8 / 4 = y % 8 / 4 then E4 0 (md S (x / 8)) (md S (y / 8)) (md S (x % 4)) (md S (y % 4)) else E4 0 (md S (x / 8)) (md S (y % 4)) (md S (y / 8)) (md S (x % 4))) = E4 0 (md S (if y % 8 < 4 then y / 8 else y % 4)) (md S (if x % 8 < 4 then x / 8 else x % 4)) (md S (if y % 8 < 4 then y % 4 else y / 8)) (md S (if x % 8 < 4 then x % 4 else x / 8))
    split_ifs <;> try omega
    --> h✝² : x % 8 / 4 = y % 8 / 4;  h✝¹ : y % 8 < 4;  h✝ : x % 8 < 4
    --> ⊢ … = E4 0 (md S (y / 8)) (md S (x / 8)) (md S (y % 4)) (md S (x % 4))
    · rw [E4_l, E4_r]
    --> h✝² : x % 8 / 4 = y % 8 / 4;  h✝¹ : ¬y % 8 < 4;  h✝ : ¬x % 8 < 4
    --> ⊢ … = E4 0 (md S (y % 4)) (md S (x % 4)) (md S (y / 8)) (md S (x / 8))
    · rw [E4_l, E4_r, E4_s]
    --> h✝² : ¬x % 8 / 4 = y % 8 / 4;  h✝¹ : y % 8 < 4;  h✝ : ¬x % 8 < 4
    --> ⊢ … = E4 0 (md S (y / 8)) (md S (x % 4)) (md S (y % 4)) (md S (x / 8))
    all_goals first | (rw [E4_l]; done) | rw [E4_l, E4_s]
  --> a : ¬y < 1344;  b : x < 1344  ⊢ KFb S x (y - 1344) = KK S x y
  · simp only [KK, GY, if_neg a, if_pos b, KFb, KF1, bp1, bp2, show x % 8 % 4 = x % 4 by omega]
    --> ⊢ (∑ x_1 ∈ range 168, Cm S (x / 8) x_1 * ∑ x_2 ∈ range 168, Cm S (x % 4) x_2 * if x % 8 < 4 then KF S (y - 1344) x_1 x_2 else KF S (y - 1344) x_2 x_1) = GX S (y - 1344) fun f g => E4 0 f (md S (if x % 8 < 4 then x / 8 else x % 4)) g (md S (if x % 8 < 4 then x % 4 else x / 8))
    split_ifs <;> simp +contextual only [e, (pf_GX _ _).sums, E4_4, E4_2, md]
  --> a : ¬y < 1344;  b : ¬x < 1344;  c : x < 1380  ⊢ KFs S (x - 1344) (y - 1344) = KK S x y
  · simp only [KK, GY, if_neg a, if_neg b, KFs]
    --> ⊢ (∑ m ∈ range 168, ∑ t ∈ range (s_n S ((x - 1344) % 18) m), s_v (s_o S ((x - 1344) % 18) m + t) * if x - 1344 < 18 then KF S (y - 1344) m (s_i (s_o S ((x - 1344) % 18) m + t) % 168) else KF S (y - 1344) (s_i (s_o S ((x - 1344) % 18) m + t) % 168) m) = GX S (x - 1344) fun a b => GX S (y - 1344) fun f g => E4 0 f a g b
    rw [GX.eq_1 S (x - 1344), if_pos (show x - 1344 < 36 by omega)]
    --> ⊢ … = if x - 1344 < 18 then GS S (x - 1344) … else GS S (x - 1344 - 18) fun f g => GX S (y - 1344) fun f_1 g_1 => E4 0 f_1 g g_1 f
    split_ifs with d
    --> d : x - 1344 < 18
    --> ⊢ ∑ x_1 ∈ range 168, ∑ x_2 ∈ range (s_n S ((x - 1344) % 18) x_1), s_v (s_o S ((x - 1344) % 18) x_1 + x_2) * KF S (y - 1344) x_1 (s_i (s_o S ((x - 1344) % 18) x_1 + x_2) % 168) = …
    · simp +contextual only [GS, Nat.mod_eq_of_lt d, e, mem_range.2 (m168 _)]
    --> d : ¬x - 1344 < 18
    --> ⊢ ∑ x_1 ∈ range 168, ∑ x_2 ∈ range (s_n S ((x - 1344) % 18) x_1), s_v (s_o S ((x - 1344) % 18) x_1 + x_2) * KF S (y - 1344) (s_i (s_o S ((x - 1344) % 18) x_1 + x_2) % 168) x_1 = …
    · simp +contextual only [GS, show (x - 1344) % 18 = x - 1344 - 18 by omega, e, mem_range.2 (m168 _)]
  --> a : ¬y < 1344;  b : ¬x < 1344;  c : ¬x < 1380  ⊢ TT (x - 1380) (y - 1380) = KK S x y
  · have g {x : ℕ} (h : ¬x < 1380) (B) : GY S x B = GTw (x - 1380) B := by
      rw [GY, if_neg (by omega), GX, if_neg (by omega), if_neg (by omega)]; /-> ⊢ GTw (x - 1344 - 36) B = GTw (x - 1380) B -/ rfl
    simp only [KK, g c, g (x := y) (by omega), GTw, TT]
    sc k hk; congr 1; sc l hl
    --> k : ℕ;  hk : k < 120;  l : ℕ;  hl : l < 120
    --> ⊢ tww ((y - 1380) * 120 + l) * er (tri ((x - 1380) * 120 + k) ((y - 1380) * 120 + l) + 94836) (tri ((x - 1380) * 120 + k) ((y - 1380) * 120 + l) + 94836) = tww ((y - 1380) * 120 + l) * E4 0 (pr ((y - 1380) * 120 + l + 1000)) (pr ((x - 1380) * 120 + k + 1000)) (pr ((y - 1380) * 120 + l + 1000)) (pr ((x - 1380) * 120 + k + 1000))
    have := H.2.2.1 ((x - 1380) * 120 + k) (by omega) ((y - 1380) * 120 + l) (by omega)
    --> this : rok (tri ((x - 1380) * 120 + k) ((y - 1380) * 120 + l) + 94836) 0 ((x - 1380) * 120 + k + 1000) ((y - 1380) * 120 + l + 1000) = 1
    rw [er_eq I this this, E4_l, E4_r]
theorem KG_eq {x y : ℕ} (hx : x < 1384) (hy : y < 1384) : KG S x y = KK S x y + if x = y then (if 1380 ≤ x then 2 * twg (x - 1380) else 0) else 0 := by
  rw [KG]; congr 1; split_ifs with h
  --> h : x ≤ y  ⊢ KGt x y S = KK S x y
  · exact KGt_eq I H h hy
  --> h : ¬x ≤ y  ⊢ KGt y x S = KK S x y
  · rw [KGt_eq I H (by omega) hx, KK_symm]
end QM
end
end

-- Module Pair
section
noncomputable section
namespace QM
set_option maxHeartbeats 60000
open Real Finset Numerics MeasureTheory
open scoped RealInnerProductSpace
def an (s : ℕ) : RS →ₗ[ℝ] Module.End ℝ Fock where
  toFun f := Fock.destroy s (fn f)
  map_add' f g := LinearMap.ext fun x => by
    --> ⊢ (Fock.destroy s (fn (f + g))) x = (Fock.destroy s (fn f) + Fock.destroy s (fn g)) x
    have := Fock.destroy_sum s x (I := univ) (F := fun b : Bool => fn (cond b f g)) (fun _ _ => rapid_fn _) fun _ => 1
    --> this : (Fock.destroy s fun y => ∑ a, 1 * fn (bif a then f else g) y) x = ∑ a, 1 • (Fock.destroy s (fn (bif a then f else g))) x
    simp only [Fintype.sum_bool, one_mul, one_smul] at this; /-> this : (Fock.destroy s fun y => fn (bif true then f else g) y + fn (bif false then f else g) y) x = (Fock.destroy s (fn (bif true then f else g))) x + (Fock.destroy s (fn (bif false then f else g))) x -/ exact this
  map_smul' c f := LinearMap.ext fun x => by
    --> ⊢ (Fock.destroy s (fn (c • f))) x = ((RingHom.id ℝ) c • Fock.destroy s (fn f)) x
    have := Fock.destroy_sum s x (I := range 1) (F := fun _ => fn f) (fun _ _ => rapid_fn _) fun _ => c
    --> this : (Fock.destroy s fun y => ∑ a ∈ range 1, c * fn f y) x = ∑ a ∈ range 1, c • (Fock.destroy s (fn f)) x
    simp only [sum_range_one] at this; /-> this : (Fock.destroy s fun y => c * fn f y) x = c • (Fock.destroy s (fn f)) x -/ exact this
def cr (s : ℕ) (f : RS) : Module.End ℝ Fock := Fock.create s (fn f)
section
variable (s t : ℕ) (f g : RS) (x y : Fock)
theorem cr_adj : ⟪cr s f x, y⟫ = ⟪x, an s f y⟫ := Fock.inner_create s x y
theorem an_adj : ⟪an s f x, y⟫ = ⟪x, cr s f y⟫ := by rw [real_inner_comm, ← cr_adj, real_inner_comm]
theorem an_an : an s f (an t g x) = -an t g (an s f x) := Fock.destroy_destroy s t x
theorem an_cr : an s f (cr t g x) = (if s = t then dot f g else 0) • x - cr t g (an s f x) := Fock.destroy_create s t x (rapid_fn f) (rapid_fn g)
theorem cr_cr : ⟪cr s f x, cr t g y⟫ = (if s = t then dot f g else 0) * ⟪x, y⟫ - ⟪an t g x, an s f y⟫ := by
  rw [cr_adj, an_cr, inner_sub_right, inner_smul_right, an_adj]
end
section
variable {V U : Type*} [SeminormedAddCommGroup V] [InnerProductSpace ℝ V]
theorem PF.vec {L} (h : PF L) (z : RS × RS → U → ℝ) (Z : RS × RS → V) :
    ∃ G, Lin z Z (fun u => L fun f g => z (f, g) u) G ∧ ∀ l, ⟪l, G⟫ = L fun f g => ⟪l, Z (f, g)⟫ := by
  induction h with
  --> f g : ↥RS
  --> ⊢ ∃ G, Lin z Z (fun u => (fun B => B f g) fun f g => z (f, g) u) G ∧ ∀ (l : V), ⟪l, G⟫ = (fun B => B f g) fun f g => ⟪l, Z (f, g)⟫
  | ev f g => exact ⟨_, .base (f, g), fun _ => rfl⟩
  --> ⊢ ∃ G, Lin z Z (fun u => (fun x => 0) fun f g => z (f, g) u) G ∧ ∀ (l : V), ⟪l, G⟫ = (fun x => 0) fun f g => ⟪l, Z (f, g)⟫
  | zero => exact ⟨0, .zero, by simp⟩
  --> a✝¹ : PF L✝;  a✝ : PF M✝
  --> i : ∃ G, Lin z Z (fun u => L✝ fun f g => z (f, g) u) G ∧ ∀ (l : V), ⟪l, G⟫ = L✝ fun f g => ⟪l, Z (f, g)⟫
  --> j : ∃ G, Lin z Z (fun u => M✝ fun f g => z (f, g) u) G ∧ ∀ (l : V), ⟪l, G⟫ = M✝ fun f g => ⟪l, Z (f, g)⟫
  --> ⊢ ∃ G, Lin z Z (fun u => (fun B => L✝ B + M✝ B) fun f g => z (f, g) u) G ∧ ∀ (l : V), ⟪l, G⟫ = (fun B => L✝ B + M✝ B) fun f g => ⟪l, Z (f, g)⟫
  | add _ _ i j => obtain ⟨a, b, c⟩ := i; obtain ⟨d, e, f⟩ := j; /-> a : V;  b : Lin z Z (fun u => L✝ fun f g => z (f, g) u) a;  c : ∀ (l : V), ⟪l, a⟫ = L✝ fun f g => ⟪l, Z (f, g)⟫;  d : V;  e : Lin z Z (fun u => M✝ fun f g => z (f, g) u) d;  f : ∀ (l : V), ⟪l, d⟫ = M✝ fun f g => ⟪l, Z (f, g)⟫ -/ exact ⟨_, b.add e, by simp [inner_add_right, c, f]⟩
  --> a✝ : PF L✝;  d : ℝ
  --> i : ∃ G, Lin z Z (fun u => L✝ fun f g => z (f, g) u) G ∧ ∀ (l : V), ⟪l, G⟫ = L✝ fun f g => ⟪l, Z (f, g)⟫
  --> ⊢ ∃ G, Lin z Z (fun u => (fun B => d * L✝ B) fun f g => z (f, g) u) G ∧ ∀ (l : V), ⟪l, G⟫ = (fun B => d * L✝ B) fun f g => ⟪l, Z (f, g)⟫
  | mul _ d i => obtain ⟨a, b, c⟩ := i; /-> a : V;  b : Lin z Z (fun u => L✝ fun f g => z (f, g) u) a;  c : ∀ (l : V), ⟪l, a⟫ = L✝ fun f g => ⟪l, Z (f, g)⟫ -/ exact ⟨_, b.smul d, by simp [inner_smul_right, c]⟩
end
theorem hasI_E4 (a b f g : RS) : HasI (fun y : Config 2 => Kf (y 0 - y 1) * (fn a (y 0) * fn b (y 1)) * (fn f (y 0) * fn g (y 1))) (E4 0 f a g b) := by
  have w : Integrable fun y : Config 2 => Kf (y 0 - y 1) * ((fn f (y 0) * fn a (y 0)) * (fn g (y 1) * fn b (y 1))) := by
    refine (Rapid.pair (f := fun x => fn f x * fn a x) (g := fun x => fn g x * fn b x) (by fun_prop) (by fun_prop)).integrable.bdd_mul (c := ∑ g ∈ range 26, |Kc g|)
      (Continuous.aestronglyMeasurable (by unfold Kf; fun_prop)) (.of_forall fun y => (norm_sum_le _ _).trans ?_)
    --> y : Config 2  ⊢ ∑ i ∈ range 26, ‖Kc i * rexp (-|Kg i| * ‖y 0 - y 1‖ ^ 2)‖ ≤ ∑ g ∈ range 26, |Kc g|
    sl i hi; rw [Real.norm_eq_abs, abs_mul, abs_exp]
    --> i : ℕ;  hi : i < 26  ⊢ |Kc i| * rexp (-|Kg i| * ‖y 0 - y 1‖ ^ 2) ≤ |Kc i|
    exact mul_le_of_le_one_right (abs_nonneg _) (exp_le_one_iff.2 (by rw [neg_mul, neg_nonpos]; /-> ⊢ 0 ≤ |Kg i| * ‖y 0 - y 1‖ ^ 2 -/ positivity))
  refine (hasI w).to (fun y => by ring) ((integral_two_particles w).1.trans ?_)
  --> ⊢ ∫ (y : Space) (z : Space), Kf (![y, z] 0 - ![y, z] 1) * (fn f (![y, z] 0) * fn a (![y, z] 0) * (fn g (![y, z] 1) * fn b (![y, z] 1))) = E4 0 f a g b
  simp only [E4, two, ker, if_true]; congr! 4; simp only [Matrix.cons_val_zero, Matrix.cons_val_one]; /-> x✝¹ x✝ : Space  ⊢ Kf (x✝¹ - x✝) * (fn f x✝¹ * fn a x✝¹ * (fn g x✝ * fn b x✝)) = fn f x✝¹ * fn a x✝¹ * (fn g x✝ * fn b x✝) * Kf (x✝¹ - x✝) -/ ring
def pfun (S : ℕ) (l : ℕ → ℝ) (y : Config 2) : ℝ := ∑ x ∈ range 1384, l x * GY S x fun f g => fn f (y 0) * fn g (y 1)
theorem hasI_KK (S : ℕ) (l : ℕ → ℝ) : HasI (fun y : Config 2 => Kf (y 0 - y 1) * pfun S l y ^ 2) (Q2 (range 1384) l (KK S)) := by
  refine (HasI.sum (range 1384) fun x _ => HasI.sum (range 1384) fun y _ =>
    ((pf_GY S x).int fun a b => (pf_GY S y).int (hasI_E4 a b)).mul (l x * l y)).to (fun z => ?_) ?_
  --> z : Config 2
  --> ⊢ (∑ i ∈ range 1384, ∑ i_1 ∈ range 1384, l i * l i_1 * GY S i fun f g => GY S i_1 fun f_1 g_1 => Kf (z 0 - z 1) * (fn f (z 0) * fn g (z 1)) * (fn f_1 (z 0) * fn g_1 (z 1))) = Kf (z 0 - z 1) * pfun S l z ^ 2
  · rw [sq, pfun, sum_mul_sum, mul_sum]; sc x hx; rw [mul_sum]; sc y hy
    --> x : ℕ;  hx : x < 1384;  y : ℕ;  hy : y < 1384
    --> ⊢ (l x * l y * GY S x fun f g => GY S y …) = Kf (z 0 - z 1) * ((l x * GY S x fun f g => fn f (z 0) * fn g (z 1)) * (l y * GY S y fun f g => fn f (z 0) * fn g (z 1)))
    simp only [(pf_GY S y).smul (Kf _ * _)]
    --> ⊢ (l x * l y * GY S x fun f g => … * …) = Kf (z 0 - z 1) * ((l x * GY S x fun f g => fn f (z 0) * fn g (z 1)) * (l y * GY S y fun f g => fn f (z 0) * fn g (z 1)))
    generalize GY S y _ = r
    --> r : ℝ  ⊢ (l x * l y * GY S x fun f g => … * r) = Kf (z 0 - z 1) * (… * (l y * r))
    simp only [mul_right_comm _ _ r, (pf_GY S x).smul (Kf _ * r)]; /-> ⊢ l x * l y * (Kf (z 0 - z 1) * r * …) = Kf (z 0 - z 1) * ((l x * GY S x fun f g => fn f (z 0) * fn g (z 1)) * (l y * r)) -/ ring
  --> ⊢ (∑ i ∈ range 1384, ∑ i_1 ∈ range 1384, l i * l i_1 * GY S i fun a b => GY S i_1 fun f g => E4 0 f a g b) = Q2 (range 1384) l (KK S)
  · unfold Q2 KK; sc x hx; sc y hy; /-> x : ℕ;  hx : x < 1384;  y : ℕ;  hy : y < 1384  ⊢ (l x * l y * GY S x fun a b => GY S y fun f g => E4 0 f a g b) = (l x * GY S x fun a b => GY S y fun f g => E4 0 f a g b) * l y -/ ring
theorem ae_K (M : Mesh.Facts) : ∀ᵐ y : Config 2, 0 < Kf (y 0 - y 1) ∧ 1 ≤ Kf (y 0 - y 1) * ur ‖y 0 - y 1‖ :=
  ae_distinct.mono fun _ h => Ks_ur M (norm_pos_iff.2 (sub_ne_zero.2 (h 0 1 (by decide))))
theorem psd_KK (M : Mesh.Facts) (S : ℕ) : psd 1384 (KK S) := fun l =>
  (integral_nonneg_of_ae ((ae_K M).mono fun _ h => mul_nonneg h.1.le (sq_nonneg _))).trans_eq (hasI_KK S l).2
structure F2 : Prop where
  I : Integ.Facts
  O : One.Facts
  M : Mesh.Facts
  T : Two.Facts
variable {S up : ℕ} {ψ : Config 7 → ℝ}
theorem pair_le (M : Mesh.Facts) (hP : Pauli up ψ) (hψ : Test ψ) (S s t : ℕ) (l : ℕ → Fock) :
    2 * ∑ x ∈ range 1384, GY S x (fun f g => ⟪l x, an t g (an s f (Fock.embed up ψ))⟫) - QV 1384 l (KK S)
      ≤ ∑ i with spin up i = s, ∑ j with spin up j = t ∧ j ≠ i, ∫ x, ur ‖x i - x j‖ * ψ x ^ 2 := by
  have w := weight_ur (N := 2) (i := 0) (j := 1) (by decide)
  --> w : Weight fun x => ur ‖x 0 - x 1‖
  choose G g e using fun x => (pf_GY S x).vec (fun a (u : {u : Config 2 → ℝ // Test u}) => ∫ y, fn a.1 (y 0) * fn a.2 (y 1) * u.1 y)
    fun a => an t a.2 (an s a.1 (Fock.embed up ψ))
  --> G : ℕ → Fock
  --> g : ∀ (x : ℕ), Lin (fun a u => ∫ (y : Config 2), fn a.1 (y 0) * fn a.2 (y 1) * ↑u y) (fun a => ((an t) a.2) (((an s) a.1) (Fock.embed up ψ))) (fun u => GY S x fun f g => ∫ (y : Config 2), fn (f, g).1 (y 0) * fn (f, g).2 (y 1) * ↑u y) (G x)
  --> e : ∀ (x : ℕ) (l : Fock), ⟪l, G x⟫ = GY S x fun f g => ⟪l, ((an t) (f, g).2) (((an s) (f, g).1) (Fock.embed up ψ))⟫
  refine le_trans (by simp only [e, zero_add, le_rfl]) (vectorise 1384 l (e := fun u => ∫ y, ur ‖y 0 - y 1‖ * u.1 y ^ 2) (fun I N h => ?_) .zero g (psd_KK M S) (KK_symm S) fun u c => ?_)
  --> I : Finset (↥RS × ↥RS);  N : ↥RS × ↥RS → ↥RS × ↥RS → ℝ
  --> h : ∀ (u : { u // Test u }), ∑ a ∈ I, ∑ b ∈ I, N a b * ((∫ (y : Config 2), fn a.1 (y 0) * fn a.2 (y 1) * ↑u y) * ∫ (y : Config 2), fn b.1 (y 0) * fn b.2 (y 1) * ↑u y) ≤ ∫ (y : Config 2), ur ‖y 0 - y 1‖ * ↑u y ^ 2
  --> ⊢ ∑ a ∈ I, ∑ b ∈ I, N a b * ⟪((an t) a.2) (((an s) a.1) (Fock.embed up ψ)), ((an t) b.2) (((an s) b.1) (Fock.embed up ψ))⟫ ≤ …
  · have k := lift_pairs (I := I) (M := N) (f := fun a => fn a.1) (g := fun a => fn a.2) s t hP hψ w (fun a _ => ⟨rapid_fn _, rapid_fn _⟩) fun u hu _ => h ⟨u, hu⟩
    --> k : ∑ a ∈ I, ∑ b ∈ I, N a b * spinRdm₂ up ψ s t (fn a.1) (fn a.2) (fn b.1) (fn b.2) ≤ ∑ i with spin up i = s, ∑ j with spin up j = t ∧ j ≠ i, ∫ (x : Config 7), ur ‖![x i, x j] 0 - ![x i, x j] 1‖ * ψ x ^ 2
    simp only [Matrix.cons_val_zero, Matrix.cons_val_one] at k
    --> k : … ≤ ∑ i with spin up i = s, ∑ j with spin up j = t ∧ j ≠ i, ∫ (x : Config 7), ur ‖x i - x j‖ * ψ x ^ 2
    refine le_trans (le_of_eq ?_) k
    --> ⊢ … = ∑ a ∈ I, ∑ b ∈ I, N a b * spinRdm₂ up ψ s t (fn a.1) (fn a.2) (fn b.1) (fn b.2)
    sc a ha; sc b hb; congr 1
    --> a : ↥RS × ↥RS;  ha : a ∈ I;  b : ↥RS × ↥RS;  hb : b ∈ I
    --> ⊢ ⟪((an t) a.2) (((an s) a.1) (Fock.embed up ψ)), ((an t) b.2) (((an s) b.1) (Fock.embed up ψ))⟫ = spinRdm₂ up ψ s t (fn a.1) (fn a.2) (fn b.1) (fn b.2)
    exact Fock.inner_destroy₂ s t hP hψ.rapid (rapid_fn _) (rapid_fn _) (rapid_fn _) (rapid_fn _)
  --> u : { u // Test u };  c : ℕ → ℝ
  --> ⊢ (0 + 2 * ∑ i ∈ range 1384, c i * GY S i fun f g => ∫ (y : Config 2), fn (f, g).1 (y 0) * fn (f, g).2 (y 1) * ↑u y) - Q2 (range 1384) c (KK S) ≤ ∫ (y : Config 2), ur ‖y 0 - y 1‖ * ↑u y ^ 2
  · have r := u.2.rapid
    --> r : Rapid ↑u
    have i : HasI (fun y => u.1 y * pfun S c y) _ := (HasI.sum (range 1384) fun x _ => ((pf_GY S x).int fun f g =>
      hasI ((Rapid.pair (rapid_fn f) (rapid_fn g)).mul_slow r.slow).integrable).mul (c x)).to (fun y => by
        --> y : Config 2
        --> ⊢ (∑ i ∈ range 1384, c i * GY S i fun f g => fn f (y 0) * fn g (y 1) * ↑u y) = ↑u y * pfun S c y
        rw [pfun, mul_sum]; sc x hx; simp only [mul_comm _ (u.1 y), (pf_GY S x).smul (u.1 y)]; ring) rfl
    --> i : HasI (fun y => ↑u y * pfun S c y) (∑ i ∈ range 1384, c i * GY S i fun f g => ∫ (x : Config 2), fn f (x 0) * fn g (x 1) * ↑u x)
    rw [zero_add]; refine ((i.mul 2).sub (hasI_KK S c)).le (hasI (w.mul_rapid (show Rapid fun y => u.1 y ^ 2 by simp only [sq]; exact r.mul_slow r.slow)).integrable) ((ae_K M).mono fun y h => ?_)
    --> y : Config 2;  h : 0 < Kf (y 0 - y 1) ∧ 1 ≤ Kf (y 0 - y 1) * ur ‖y 0 - y 1‖
    --> ⊢ 2 * (↑u y * pfun S c y) - Kf (y 0 - y 1) * pfun S c y ^ 2 ≤ ur ‖y 0 - y 1‖ * ↑u y ^ 2
    refine le_of_mul_le_mul_left ?_ h.1
    --> ⊢ Kf (y 0 - y 1) * (2 * (↑u y * pfun S c y) - Kf (y 0 - y 1) * pfun S c y ^ 2) ≤ Kf (y 0 - y 1) * (ur ‖y 0 - y 1‖ * ↑u y ^ 2)
    nlinarith [sq_nonneg (u.1 y - Kf (y 0 - y 1) * pfun S c y), mul_le_mul_of_nonneg_right h.2 (sq_nonneg (u.1 y))]
def twp (k : ℕ) : RS := ∑ m ∈ range 168, twA k m • pr m
def twR (k : ℕ) : RS := twn k • pr (k + 1000) - twp k
def twZ (k : ℕ) : RS := (twt k / 2) • (twn k • pr (k + 1000) + twp k)
theorem QV_twG {V : Type*} [SeminormedAddCommGroup V] [InnerProductSpace ℝ V] (z : ℕ → V) :
    QV 480 z twG = ∑ A ∈ range 4, QV 120 (fun k => z (A * 120 + k)) fun k l => twGr A (tri k l) := by
  rw [QV, sum_prod 4 120 rfl]; sc A hA; rw [QV]; sc k hk; rw [sum_prod 4 120 rfl, sum_comm]; sc l hl
  --> A : ℕ;  hA : A < 4;  k : ℕ;  hk : k < 120;  l : ℕ;  hl : l < 120
  --> ⊢ ∑ x ∈ range 4, twG (A * 120 + k) (x * 120 + l) * ⟪z (A * 120 + k), z (x * 120 + l)⟫ = twGr A (tri k l) * ⟪z (A * 120 + k), z (A * 120 + l)⟫
  have d (A k : ℕ) (h : k < 120) : (A * 120 + k) / 120 = A ∧ (A * 120 + k) % 120 = k := by omega
  simp only [twG, d _ _ hk, d _ _ hl]; /-> ⊢ ∑ x ∈ range 4, (if A = x then twGr A (tri k l) else 0) * ⟪z (A * 120 + k), z (x * 120 + l)⟫ = … -/ simp [hA]
theorem one_le (H : F2) (hu : up ≤ 7) (hP : Pauli up ψ) (hψ : Test ψ) (s : ℕ) (z : ℕ → Fock) :
    QV 168 (fun m => an s (pr m) (Fock.embed up ψ)) Mr + 2 * ∑ k ∈ range 480, ⟪z k, an s (twR k) (Fock.embed up ψ)⟫ - QV 480 z twG
      ≤ ∑ i with spin up i = s, ((∫ x, gradSqOf i ψ x) / 2 + ∫ x, oV 4 (x i) * ψ x ^ 2) := by
  refine vectorise 480 z (z := fun f (u : {u : Space → ℝ // Test u}) => dot f ⟨u.1, u.2.rapid⟩) (Z := fun f => an s f (Fock.embed up ψ))
    (e := fun u => form₁ (oV 4) u.1 u.1) (fun I N h => ?_) (Qd.sum 168 fun i => Qd.sum 168 fun j => ((Lin.base (pr i)).mul (.base (pr j))).mul (Mr i j))
    (fun k => .base (twR k)) (fun c => ?_) (fun i j => ?_) fun u c => le_trans (le_of_eq ?_) (one_body H.O u.2.trial c)
  --> I : Finset ↥RS;  N : ↥RS → ↥RS → ℝ
  --> h : ∀ (u : { u // Test u }), ∑ a ∈ I, ∑ b ∈ I, N a b * ((dot a) ⟨↑u, ⋯⟩ * (dot b) ⟨↑u, ⋯⟩) ≤ form₁ (oV 4) ↑u ↑u
  --> ⊢ ∑ a ∈ I, ∑ b ∈ I, N a b * ⟪((an s) a) (Fock.embed up ψ), ((an s) b) (Fock.embed up ψ)⟫ ≤ …
  · refine le_trans (le_of_eq ?_) (lift_spin (e := 0) (t := I) (M := fun a b => -N a b) (f := fn) s hu hψ (weight_oV 4) (fun a _ => rapid_fn a) fun u hu => ?_)
    --> ⊢ … = (↑(spinCount 7 up s) * 0 * ∫ (x : Config 7), ψ x ^ 2) - ∑ a ∈ I, ∑ b ∈ I, -N a b * spinRdm₁ up ψ s (fn a) (fn b)
    · simp only [mul_zero, zero_mul, neg_mul, sum_neg_distrib, sub_neg_eq_add, zero_add]
      --> ⊢ … = ∑ x ∈ I, ∑ x_1 ∈ I, N x x_1 * spinRdm₁ up ψ s (fn x) (fn x_1)
      sc a ha; sc b hb; congr 1; /-> a : ↥RS;  ha : a ∈ I;  b : ↥RS;  hb : b ∈ I  ⊢ ⟪((an s) a) (Fock.embed up ψ), ((an s) b) (Fock.embed up ψ)⟫ = spinRdm₁ up ψ s (fn a) (fn b) -/ exact Fock.inner_destroy₁ s hP hψ.rapid (rapid_fn _) (rapid_fn _)
    --> u : Space → ℝ;  hu : Test u
    --> ⊢ 0 * ∫ (y : Space), u y ^ 2 ≤ form₁ (oV 4) u u + ∑ a ∈ I, ∑ b ∈ I, -N a b * ((∫ (y : Space), fn a y * u y) * ∫ (y : Space), fn b y * u y)
    · simp only [zero_mul, neg_mul, sum_neg_distrib, le_add_neg_iff_add_le, zero_add]; /-> ⊢ ∑ x ∈ I, ∑ x_1 ∈ I, N x x_1 * ((∫ (y : Space), fn x y * u y) * ∫ (y : Space), fn x_1 y * u y) ≤ form₁ (oV 4) u u -/ exact h ⟨u, hu⟩
  · change 0 ≤ Q2 _ c twG
    --> ⊢ 0 ≤ Q2 (range 480) c twG
    rw [← QV_real, QV_twG]; /-> ⊢ 0 ≤ ∑ A ∈ range 4, QV 120 (fun k => c (A * 120 + k)) fun k l => twGr A (tri k l) -/ exact sum_nonneg fun A hA => QV_nonneg _ _ (H.T.2.2.2.2.1 A (mem_range.1 hA)).2
  --> i j : ℕ  ⊢ twG i j = twG j i
  · unfold twG; by_cases h : i / 120 = j / 120
    --> h : i / 120 = j / 120
    --> ⊢ (if i / 120 = j / 120 then twGr (i / 120) (tri (i % 120) (j % 120)) else 0) = if j / 120 = i / 120 then twGr (j / 120) (tri (j % 120) (i % 120)) else 0
    · simp [h, tri_symm]
    --> h : ¬i / 120 = j / 120
    --> ⊢ (if i / 120 = j / 120 then twGr (i / 120) (tri (i % 120) (j % 120)) else 0) = if j / 120 = i / 120 then twGr (j / 120) (tri (j % 120) (i % 120)) else 0
    · rw [if_neg h, if_neg (Ne.symm h)]
  --> u : { u // Test u };  c : ℕ → ℝ
  --> ⊢ ∑ i ∈ range 168, ∑ i_1 ∈ range 168, Mr i i_1 * ((dot (pr i)) ⟨↑u, ⋯⟩ * (dot (pr i_1)) ⟨↑u, ⋯⟩) + 2 * ∑ i ∈ range 480, c i * (dot (twR i)) ⟨↑u, ⋯⟩ - Q2 (range 480) c twG = Q2 (range 168) (fun x => ip x ↑u) Mr + 2 * ∑ k ∈ range 480, c k * twr k ↑u - Q2 (range 480) c twG
  · have e (m : ℕ) : dot (pr m) ⟨u.1, u.2.rapid⟩ = ip m u.1 := rfl
    simp only [twR, twp, twr, map_sub, map_sum, map_smul, LinearMap.sub_apply, LinearMap.sum_apply, LinearMap.smul_apply, smul_eq_mul, e]
    --> ⊢ ∑ x ∈ range 168, ∑ x_1 ∈ range 168, Mr x x_1 * (ip x ↑u * ip x_1 ↑u) + 2 * ∑ x ∈ range 480, c x * (twn x * ip (x + 1000) ↑u - ∑ x_1 ∈ range 168, twA x x_1 * ip x_1 ↑u) - Q2 (range 480) c twG = … + 2 * ∑ k ∈ range 480, c k * (twn k * ip (k + 1000) ↑u - ∑ m ∈ range 168, twA k m * ip m ↑u) - Q2 (range 480) c twG
    congr 2; rw [Q2]; sc i hi; sc j hj; /-> i : ℕ;  hi : i < 168;  j : ℕ;  hj : j < 168  ⊢ Mr i j * (ip i ↑u * ip j ↑u) = ip i ↑u * Mr i j * ip j ↑u -/ ring
def ZG (S : ℕ) (Z : ℕ → ℕ → Fock) (x : ℕ) : Fock :=
  if x < 1344 then Z (bp1 x) (bp2 x) else ∑ p ∈ range 168, ∑ q ∈ range 168, Gm p q S (x - 1344) • Z p q
theorem GX_lin (H : Two.Facts) (hS : S < 2) (B : RS →ₗ[ℝ] RS →ₗ[ℝ] ℝ) (e : ℕ) :
    GX S e (fun f g => B f g) = ∑ p ∈ range 168, ∑ q ∈ range 168, Gm p q S e * B (md S p) (md S q)
      + if e < 36 then 0 else ∑ k ∈ range 120, (B (twR ((e - 36) * 120 + k)) (twZ ((e - 36) * 120 + k)) + B (twZ ((e - 36) * 120 + k)) (twR ((e - 36) * 120 + k))) := by
  have b (B : RS →ₗ[ℝ] RS →ₗ[ℝ] ℝ) (n : ℕ) (u v : ℕ → ℕ → ℝ) : ∑ p ∈ range 168, ∑ q ∈ range 168, (∑ m ∈ range n, u p m * v q m) * B (md S p) (md S q)
      = ∑ m ∈ range n, B (∑ p ∈ range 168, u p m • md S p) (∑ p ∈ range 168, v p m • md S p) := by
    simp only [LinearMap.map_sum₂, LinearMap.map_smul₂]
    --> ⊢ … = ∑ x ∈ range n, ∑ x_1 ∈ range 168, u x_1 x • (B (md S x_1)) (∑ p ∈ range 168, v p x • md S p)
    simp only [map_sum, map_smul, smul_eq_mul, sum_mul, mul_sum, mul_assoc]
    --> ⊢ ∑ x ∈ range 168, ∑ x_1 ∈ range 168, ∑ x_2 ∈ range n, u x x_2 * (v x_1 x_2 * (B (md S x)) (md S x_1)) = ∑ x ∈ range n, ∑ x_1 ∈ range 168, ∑ i ∈ range 168, u x_1 x * (v i x * (B (md S x_1)) (md S i))
    exact sum_comm_cycle
  have g (B : RS →ₗ[ℝ] RS →ₗ[ℝ] ℝ) (e : ℕ) : GS S e (fun f g => B f g) = ∑ p ∈ range 168, ∑ q ∈ range 168, Gs2 q S e p * B (md S p) (md S q) := by
    simp only [Gs2, GS]; rw [b]; sc m hm
    --> m : ℕ;  hm : m < 168
    --> ⊢ ∑ x ∈ range (s_n S e m), s_v (s_o S e m + x) * (B (pr m)) (pr (s_i (s_o S e m + x) % 168)) = (B (∑ p ∈ range 168, Ci S p m • md S p)) (∑ p ∈ range 168, Gs1 p S e m • md S p)
    simp only [md_all H hS hm, Gs1, sum_smul, mul_smul]
    --> ⊢ … = (B (pr m)) (∑ p ∈ range 168, ∑ x ∈ range (s_n S e m), s_v (s_o S e m + x) • Ci S p (s_i (s_o S e m + x) % 168) • md S p)
    rw [sum_comm]; simp only [← smul_sum, md_all H hS (m168 _)]; /-> ⊢ … = (B (pr m)) (∑ x ∈ range (s_n S e m), s_v (s_o S e m + x) • pr (s_i (s_o S e m + x) % 168)) -/ simp
  unfold GX Gm; split_ifs <;> try omega
  --> h✝¹ : e < 18;  h✝ : e < 36
  --> ⊢ (GS S e fun f g => (B f) g) = ∑ x ∈ range 168, ∑ x_1 ∈ range 168, Gs2 x_1 S e x * (B (md S x)) (md S x_1) + 0
  · rw [g, add_zero]
  --> h✝¹ : ¬e < 18;  h✝ : e < 36
  --> ⊢ (GS S (e - 18) fun f g => (fun f g => (B f) g) g f) = ∑ x ∈ range 168, ∑ x_1 ∈ range 168, Gs2 x S (e - 18) x_1 * (B (md S x)) (md S x_1) + 0
  · rw [sum_comm, add_zero]; /-> ⊢ … = ∑ y ∈ range 168, ∑ x ∈ range 168, Gs2 x S (e - 18) y * (B (md S x)) (md S y) -/ exact g B.flip _
  --> h✝¹ : ¬e < 18;  h✝ : ¬e < 36
  --> ⊢ (GTw (e - 36) fun f g => (B f) g) = ∑ x ∈ range 168, ∑ x_1 ∈ range 168, (∑ k ∈ range 120, twt ((e - 36) * 120 + k) * twM ((e - 36) * 120 + k) S x * twM ((e - 36) * 120 + k) S x_1) * (B (md S x)) (md S x_1) + …
  have t (k : ℕ) : ∑ p ∈ range 168, twM k S p • md S p = twp k := by
    simp only [twM, twp, sum_smul, mul_smul]; rw [sum_comm]; sc m hm; /-> m : ℕ;  hm : m < 168  ⊢ ∑ x ∈ range 168, twA k m • Ci S x m • md S x = twA k m • pr m -/ rw [← smul_sum, md_all H hS hm]
  rw [b, GTw, ← sum_add_distrib]; sc k hk
  --> k : ℕ;  hk : k < 120
  --> ⊢ tww ((e - 36) * 120 + k) * (B (pr ((e - 36) * 120 + k + 1000))) (pr ((e - 36) * 120 + k + 1000)) = (B (∑ p ∈ range 168, (twt ((e - 36) * 120 + k) * twM ((e - 36) * 120 + k) S p) • md S p)) (∑ p ∈ range 168, twM ((e - 36) * 120 + k) S p • md S p) + …
  simp only [mul_smul, ← smul_sum, t, twR, twZ, tww]; simp; ring
theorem tower_le (H : Two.Facts) (s : ℕ) {A : ℕ} (hA : A < 4) (x : Fock) :
    QV 120 (fun k => cr s (twZ (A * 120 + k)) x) (fun k l => twGr A (tri k l)) ≤ twg A * ⟪x, x⟫ := by
  have z (k l : ℕ) : dot (twZ k) (twZ l) = zz k l := by
    have e (m : ℕ) : zod k m = dot (twn k • pr (k + 1000) + twp k) (pr m) := by simp [zod, twp, dot_pr, So]
    simp only [zz, zot, e, twZ]
    --> ⊢ (dot ((twt k / 2) • (twn k • pr (k + 1000) + twp k))) ((twt l / 2) • (twn l • pr (l + 1000) + twp l)) = twt k * twt l / 4 * (twn l * (dot (twn k • pr (k + 1000) + twp k)) (pr (l + 1000)) + ∑ x ∈ range 168, twA l x * (dot (twn k • pr (k + 1000) + twp k)) (pr x))
    generalize twn k • pr (k + 1000) + twp k = f
    --> f : ↥RS
    --> ⊢ (dot ((twt k / 2) • f)) … = twt k * twt l / 4 * (twn l * (dot f) (pr (l + 1000)) + ∑ x ∈ range 168, twA l x * (dot f) (pr x))
    simp [twp]; /-> ⊢ twt k / 2 * (twt l / 2 * (twn l * (dot f) (pr (l + 1000))) + twt l / 2 * …) = twt k * twt l / 4 * (twn l * (dot f) (pr (l + 1000)) + ∑ x ∈ range 168, twA l x * (dot f) (pr x)) -/ ring
  have := QV_nonneg 120 (fun k => an s (twZ (A * 120 + k)) x) (H.2.2.2.2.1 A hA).2
  --> this : 0 ≤ QV 120 (fun k => ((an s) (twZ (A * 120 + k))) x) fun k l => twGr A (tri k l)
  simp only [QV, cr_cr, if_true, z, mul_sub, sum_sub_distrib, twg, sum_mul, mul_assoc, sub_le_self_iff]
  --> ⊢ 0 ≤ ∑ x_1 ∈ range 120, ∑ x_2 ∈ range 120, twGr A (tri x_1 x_2) * ⟪((an s) (twZ (A * 120 + x_2))) x, ((an s) (twZ (A * 120 + x_1))) x⟫
  refine this.trans_eq ?_
  --> ⊢ (QV 120 (fun k => ((an s) (twZ (A * 120 + k))) x) fun k l => twGr A (tri k l)) = …
  rw [QV]; sc k hk; sc l hl; /-> k : ℕ;  hk : k < 120;  l : ℕ;  hl : l < 120  ⊢ twGr A (tri k l) * ⟪((an s) (twZ (A * 120 + k))) x, ((an s) (twZ (A * 120 + l))) x⟫ = twGr A (tri k l) * ⟪((an s) (twZ (A * 120 + l))) x, ((an s) (twZ (A * 120 + k))) x⟫ -/ rw [real_inner_comm]
theorem QV_KG (H : F2) (S : ℕ) (l : ℕ → Fock) : QV 1384 l (KG S) = QV 1384 l (KK S) + 2 * ∑ A ∈ range 4, twg A * ⟪l (1380 + A), l (1380 + A)⟫ := by
  rw [QV_congr _ _ fun x hx y hy => KG_eq H.I H.T hx hy, QV_add, QV_diag, sum_app 1380 4 rfl, sum_eq_zero fun i hi => by rw [if_neg (by simpa using hi), zero_mul]]
  --> ⊢ QV 1384 l (KK S) + (0 + ∑ j ∈ range 4, (if 1380 ≤ 1380 + j then 2 * twg (1380 + j - 1380) else 0) * ⟪l (1380 + j), l (1380 + j)⟫) = …
  simp [mul_sum, mul_assoc]
theorem KG_pos (H : F2) (S : ℕ) (l : ℕ → Fock) : 0 ≤ QV 1384 l (KG S) := by
  rw [QV_KG H]
  --> ⊢ 0 ≤ QV 1384 l (KK S) + 2 * ∑ A ∈ range 4, twg A * ⟪l (1380 + A), l (1380 + A)⟫
  exact add_nonneg (QV_nonneg _ _ (psd_KK H.M S)) (mul_nonneg zero_le_two (sum_nonneg fun A hA => mul_nonneg (H.T.2.2.2.2.1 A (mem_range.1 hA)).1.le real_inner_self_nonneg))
theorem KG_symm (S x y : ℕ) : KG S x y = KG S y x := by
  rcases lt_trichotomy x y with h | rfl | h
  --> h : x < y
  · simp [KG, h.le, h.ne, h.ne', h.not_ge]
  --> ⊢ KG S x x = KG S x x
  · rfl
  --> h : y < x
  · simp [KG, h.le, h.ne, h.ne', h.not_ge]
def PL (S : ℕ) (l : ℕ → Fock) (Z : ℕ → ℕ → Fock) : ℝ := ∑ x ∈ range 1384, ⟪l x, ZG S Z x⟫ - QV 1384 l (KG S) / 2
theorem two_bound (H : F2) (hS : S < 2) (hu : up ≤ 7) (hP : Pauli up ψ) (hψ : Test ψ) (h1 : ∫ x, ψ x ^ 2 = 1) (l : ℕ → ℕ → ℕ → Fock) :
    Cst 4 + ∑ s ∈ range 2, QV 168 (fun p => an s (md S p) (Fock.embed up ψ)) (Mm S)
      + ∑ s ∈ range 2, ∑ t ∈ range 2, PL S (l s t) (fun p q => an t (md S q) (an s (md S p) (Fock.embed up ψ))) ≤ (molecule 7 up nuclei).energy ψ := by
  have e0 := energy_ge up hψ h1
  --> e0 : Cst 4 + ∑ i, ((∫ (x : Config 7), gradSqOf i ψ x) / 2 + ∫ (x : Config 7), oV 4 (x i) * ψ x ^ 2) + ∑ i, ∑ j < i, ∫ (x : Config 7), ur ‖x i - x j‖ * ψ x ^ 2 ≤ (molecule 7 up nuclei).energy ψ
  have e2 := sum_pairs_by_spin up fun i j => ∫ x, ur ‖x i - x j‖ * ψ x ^ 2
  --> e2 : ∑ i, ∑ j < i, ((∫ (x : Config 7), ur ‖x i - x j‖ * ψ x ^ 2) + ∫ (x : Config 7), ur ‖x j - x i‖ * ψ x ^ 2) = ∑ s ∈ range 2, ∑ t ∈ range 2, ∑ i with spin up i = s, ∑ j with spin up j = t ∧ j ≠ i, ∫ (x : Config 7), ur ‖x i - x j‖ * ψ x ^ 2
  have sy : ∑ i, ∑ j ∈ Iio i, ∫ x, ur ‖x j - x i‖ * ψ x ^ 2 = ∑ i, ∑ j ∈ Iio i, ∫ x, ur ‖x i - x j‖ * ψ x ^ 2 := by
    sc i hi; sc j hj; /-> i : Fin 7;  hi : i ∈ univ;  j : Fin 7;  hj : j ∈ Iio i  ⊢ ∫ (x : Config 7), ur ‖x j - x i‖ * ψ x ^ 2 = ∫ (x : Config 7), ur ‖x i - x j‖ * ψ x ^ 2 -/ simp only [norm_sub_rev]
  simp only [sum_add_distrib] at e2
  --> e2 : (∑ x, ∑ x_1 < x, ∫ (x_2 : Config 7), ur ‖x_2 x - x_2 x_1‖ * ψ x_2 ^ 2) + ∑ x, ∑ x_1 < x, ∫ (x_2 : Config 7), ur ‖x_2 x_1 - x_2 x‖ * ψ x_2 ^ 2 = …
  rw [sy] at e2; rw [sum_by_spin up] at e0
  --> e0 : Cst 4 + ∑ s ∈ range 2, ∑ i with spin up i = s, … + … ≤ (molecule 7 up nuclei).energy ψ
  --> e2 : … + ∑ i, ∑ j < i, … = ∑ s ∈ range 2, ∑ t ∈ range 2, ∑ i with spin up i = s, ∑ j with spin up j = t ∧ j ≠ i, ∫ (x : Config 7), ur ‖x i - x j‖ * ψ x ^ 2
  have p := pair_le H.M hP hψ S
  --> p : ∀ (s t : ℕ) (l : ℕ → Fock), (2 * ∑ x ∈ range 1384, GY S x fun f g => ⟪l x, ((an t) g) (((an s) f) (Fock.embed up ψ))⟫) - QV 1384 l (KK S) ≤ ∑ i with spin up i = s, ∑ j with spin up j = t ∧ j ≠ i, ∫ (x : Config 7), ur ‖x i - x j‖ * ψ x ^ 2
  have o := one_le H hu hP hψ
  --> o : ∀ (s : ℕ) (z : ℕ → Fock), QV 168 (fun m => ((an s) (pr m)) (Fock.embed up ψ)) Mr + 2 * ∑ k ∈ range 480, ⟪z k, ((an s) (twR k)) (Fock.embed up ψ)⟫ - QV 480 z twG ≤ ∑ i with spin up i = s, ((∫ (x : Config 7), gradSqOf i ψ x) / 2 + ∫ (x : Config 7), oV 4 (x i) * ψ x ^ 2)
  generalize Fock.embed up ψ = v at *
  --> v : Fock
  --> p : ∀ (s t : ℕ) (l : ℕ → Fock), (2 * ∑ x ∈ range 1384, GY S x fun f g => ⟪l x, ((an t) g) (((an s) f) v)⟫) - QV 1384 l (KK S) ≤ …
  --> o : ∀ (s : ℕ) (z : ℕ → Fock), QV 168 (fun m => ((an s) (pr m)) v) Mr + 2 * ∑ k ∈ range 480, ⟪z k, ((an s) (twR k)) v⟫ - QV 480 z twG ≤ …
  --> ⊢ (Cst 4 + ∑ s ∈ range 2, QV 168 (fun p => ((an s) (md S p)) v) (Mm S) + ∑ s ∈ range 2, ∑ t ∈ range 2, PL S (l s t) fun p q => ((an t) (md S q)) (((an s) (md S p)) v)) ≤ (molecule 7 up nuclei).energy ψ
  let R (s t : ℕ) (x : ℕ → Fock) := ∑ A ∈ range 4, ∑ k ∈ range 120, ⟪x (1380 + A), an t (twZ (A * 120 + k)) (an s (twR (A * 120 + k)) v)⟫
  let N (x : ℕ → Fock) := ∑ A ∈ range 4, twg A * ⟪x (1380 + A), x (1380 + A)⟫
  have n0 (x) : 0 ≤ N x := sum_nonneg fun A hA => mul_nonneg (H.T.2.2.2.2.1 A (mem_range.1 hA)).1.le real_inner_self_nonneg
  have p' (s t : ℕ) := le_trans (a := 2 * PL S (l s t) (fun p q => an t (md S q) (an s (md S p) v)) + 2 * (R s t (l s t) - R t s (l s t)) + 2 * N (l s t)) (by
    --> s t : ℕ
    --> ⊢ (2 * …) + 2 * (R s t (l s t) - R t s (l s t)) + 2 * N (l s t) ≤ (2 * ∑ x ∈ range 1384, GY S x fun f g => ⟪l s t x, ((an t) g) (((an s) f) v)⟫) - QV 1384 (l s t) (KK S)
    generalize l s t = x
    --> x : ℕ → Fock
    --> ⊢ (2 * PL S x …) + 2 * (R s t x - R t s x) + 2 * N x ≤ (2 * ∑ x_1 ∈ range 1384, GY S x_1 fun f g => ⟪x x_1, ((an t) g) (((an s) f) v)⟫) - QV 1384 x (KK S)
    suffices ∑ i ∈ range 1384, GY S i (fun f g => ⟪x i, an t g (an s f v)⟫) = ∑ i ∈ range 1384, ⟪x i, ZG S (fun p q => an t (md S q) (an s (md S p) v)) i⟫ + (R s t x - R t s x) by
      --> this : (∑ i ∈ range 1384, GY S i fun f g => ⟪x i, ((an t) g) (((an s) f) v)⟫) = ∑ i ∈ range 1384, ⟪x i, ZG S (fun p q => ((an t) (md S q)) (((an s) (md S p)) v)) i⟫ + (R s t x - R t s x)
      rw [this, PL, QV_KG H]; simp only [N]; /-> ⊢ 2 * (∑ x_1 ∈ range 1384, ⟪x x_1, ZG S (fun p q => …) x_1⟫ - (QV 1384 x (KK S) + 2 * ∑ A ∈ range 4, twg A * ⟪x (1380 + A), x (1380 + A)⟫) / 2) + 2 * (R s t x - R t s x) + 2 * ∑ A ∈ range 4, twg A * ⟪x (1380 + A), x (1380 + A)⟫ ≤ 2 * (∑ x_1 ∈ range 1384, ⟪x x_1, ZG S (fun p q => ((an t) (md S q)) (((an s) (md S p)) v)) x_1⟫ + (R s t x - R t s x)) - QV 1384 x (KK S) -/ linarith
    have g (y : Fock) := GX_lin H.T hS (LinearMap.mk₂ ℝ (fun f g => ⟪y, an t g (an s f v)⟫) (by simp [inner_add_right]) (by simp [inner_smul_right]) (by simp [inner_add_right]) (by simp [inner_smul_right]))
    simp only [LinearMap.mk₂_apply] at g
    --> g : ∀ (y : Fock) (e : ℕ), (GX S e fun f g => ⟪y, ((an t) g) (((an s) f) v)⟫) = ∑ p ∈ range 168, ∑ q ∈ range 168, Gm p q S e * ⟪y, ((an t) (md S q)) (((an s) (md S p)) v)⟫ + if e < 36 then 0 else ∑ k ∈ range 120, (⟪y, ((an t) (twZ ((e - 36) * 120 + k))) (((an s) (twR ((e - 36) * 120 + k))) v)⟫ + ⟪y, ((an t) (twR ((e - 36) * 120 + k))) (((an s) (twZ ((e - 36) * 120 + k))) v)⟫)
    rw [sum_app 1380 4 rfl, sum_app 1380 4 (N := 1384) rfl, add_assoc]; refine congrArg₂ _ ?_ ?_
    --> ⊢ (∑ i ∈ range 1380, …) = ∑ i ∈ range 1380, …
    · sc i hi; unfold GY ZG; split_ifs
      --> i : ℕ;  hi : i < 1380;  h✝ : i < 1344
      --> ⊢ (fun f g => ⟪x i, ((an t) g) (((an s) f) v)⟫) (md S (bp1 i)) (md S (bp2 i)) = ⟪x i, … (bp1 i) (bp2 i)⟫
      · rfl
      --> i : ℕ;  hi : i < 1380;  h✝ : ¬i < 1344
      --> ⊢ (GX S (i - 1344) …) = ⟪x i, ∑ p ∈ range 168, ∑ q ∈ range 168, Gm p q S (i - 1344) • … p q⟫
      · rw [g, if_pos (by omega)]; /-> ⊢ ∑ p ∈ range 168, ∑ q ∈ range 168, Gm p q S (i - 1344) * ⟪x i, …⟫ + 0 = ⟪x i, ∑ p ∈ range 168, ∑ q ∈ range 168, Gm p q S (i - 1344) • (fun p q => ((an t) (md S q)) (((an s) (md S p)) v)) p q⟫ -/ simp [inner_sum, inner_smul_right]
    --> ⊢ (∑ j ∈ range 4, GY S (1380 + j) fun f g => ⟪x (1380 + j), ((an t) g) (((an s) f) v)⟫) = ∑ j ∈ range 4, ⟪x (1380 + j), ZG S … (1380 + j)⟫ + (R s t x - R t s x)
    · simp only [R, ← sum_sub_distrib, ← sum_add_distrib]; sc A hA
      --> A : ℕ;  hA : A < 4
      --> ⊢ (GY S (1380 + A) fun f g => ⟪x (1380 + A), ((an t) g) (((an s) f) v)⟫) = ⟪x (1380 + A), ZG S … (1380 + A)⟫ + ∑ x_1 ∈ range 120, (⟪x (1380 + A), ((an t) (twZ (A * 120 + x_1))) (((an s) (twR (A * 120 + x_1))) v)⟫ - ⟪x (1380 + A), ((an s) (twZ (A * 120 + x_1))) (((an t) (twR (A * 120 + x_1))) v)⟫)
      rw [GY, ZG, if_neg (by omega), if_neg (by omega), g, if_neg (by omega), show 1380 + A - 1344 - 36 = A by omega]
      --> ⊢ ∑ p ∈ range 168, ∑ q ∈ range 168, Gm p q S (1380 + A - 1344) * ⟪x (1380 + A), …⟫ + ∑ k ∈ range 120, (⟪x (1380 + A), ((an t) (twZ (A * 120 + k))) (((an s) (twR (A * 120 + k))) v)⟫ + ⟪x (1380 + A), ((an t) (twR (A * 120 + k))) (((an s) (twZ (A * 120 + k))) v)⟫) = ⟪x (1380 + A), ∑ p ∈ range 168, ∑ q ∈ range 168, Gm p q S (1380 + A - 1344) • ((an t) (md S q)) (((an s) (md S p)) v)⟫ + …
      simp only [inner_sum, inner_smul_right, an_an t s (twR _), inner_neg_right, sub_eq_add_neg]) (p s t (l s t))
  --> p' : ∀ (s t : ℕ), (2 * PL S (l s t) fun p q => ((an t) (md S q)) (((an s) (md S p)) v)) + 2 * (R s t (l s t) - R t s (l s t)) + 2 * N (l s t) ≤ ∑ i with spin up i = s, ∑ j with spin up j = t ∧ j ≠ i, ∫ (x : Config 7), ur ‖x i - x j‖ * ψ x ^ 2
  have o' (s t : ℕ) (x y : ℕ → Fock) := le_trans (a := QV 168 (fun p => an s (md S p) v) (Mm S) + (R s t y - R s t x) - (N x + N y) / 2) (by
    --> s t : ℕ;  x y : ℕ → Fock
    --> ⊢ … + (R s t y - R s t x) - (N x + N y) / 2 ≤ QV 168 (fun m => ((an s) (pr m)) v) Mr + 2 * ∑ k ∈ range 480, ⟪(cr t (twZ k)) ((1 / 2) • (y (1380 + k / 120) - x (1380 + k / 120))), ((an s) (twR k)) v⟫ - QV 480 (fun k => (cr t (twZ k)) ((1 / 2) • (y (1380 + k / 120) - x (1380 + k / 120)))) twG
    have d (A k : ℕ) (h : k < 120) : (A * 120 + k) / 120 = A := by omega
    refine sub_le_sub (add_le_add (le_of_eq ?_) (le_of_eq ?_)) ?_
    --> ⊢ QV 168 (fun p => ((an s) (md S p)) v) (Mm S) = QV 168 (fun m => ((an s) (pr m)) v) Mr
    · refine (BV_comp 168 168 _ _ 168 168 (fun a i => Ci S i a) (fun a i => Ci S i a) Mr).symm.trans ?_
      --> ⊢ BV 168 168 (fun a => ∑ i ∈ range 168, Ci S i a • ((an s) (md S i)) v) (fun b => ∑ j ∈ range 168, Ci S j b • ((an s) (md S j)) v) Mr = …
      unfold BV QV; sc i hi; sc j hj; beta_reduce; rw [← md_all H.T hS hi, ← md_all H.T hS hj]; /-> i : ℕ;  hi : i < 168;  j : ℕ;  hj : j < 168  ⊢ Mr i j * ⟪∑ i_1 ∈ range 168, Ci S i_1 i • ((an s) (md S i_1)) v, ∑ j_1 ∈ range 168, Ci S j_1 j • ((an s) (md S j_1)) v⟫ = Mr i j * ⟪((an s) (∑ p ∈ range 168, Ci S p i • md S p)) v, ((an s) (∑ p ∈ range 168, Ci S p j • md S p)) v⟫ -/ simp
    --> ⊢ R s t y - R s t x = …
    · rw [sum_prod 4 120 (N := 480) rfl]; simp only [R, ← sum_sub_distrib, mul_sum]; sc A hA; sc k hk
      --> A : ℕ;  hA : A < 4;  k : ℕ;  hk : k < 120
      --> ⊢ ⟪y (1380 + A), ((an t) (twZ (A * 120 + k))) (((an s) (twR (A * 120 + k))) v)⟫ - ⟪x (1380 + A), ((an t) (twZ (A * 120 + k))) (((an s) (twR (A * 120 + k))) v)⟫ = 2 * ⟪(cr t (twZ (A * 120 + k))) ((1 / 2) • (y (1380 + (A * 120 + k) / 120) - x (1380 + (A * 120 + k) / 120))), ((an s) (twR (A * 120 + k))) v⟫
      rw [cr_adj, d _ _ hk, real_inner_smul_left, inner_sub_left]; /-> ⊢ … = 2 * (1 / 2 * (⟪y (1380 + A), ((an t) (twZ (A * 120 + k))) (((an s) (twR (A * 120 + k))) v)⟫ - ⟪x (1380 + A), ((an t) (twZ (A * 120 + k))) (((an s) (twR (A * 120 + k))) v)⟫)) -/ ring
    --> ⊢ QV 480 (fun k => (cr t (twZ k)) ((1 / 2) • (y (1380 + k / 120) - x (1380 + k / 120)))) twG ≤ (N x + N y) / 2
    · simp only [QV_twG, N, ← sum_add_distrib, sum_div]; sl A hA
      --> A : ℕ;  hA : A < 4
      --> ⊢ (QV 120 (fun k => (cr t (twZ (A * 120 + k))) ((1 / 2) • (y (1380 + (A * 120 + k) / 120) - x (1380 + (A * 120 + k) / 120)))) fun k l => twGr A (tri k l)) ≤ (twg A * ⟪x (1380 + A), x (1380 + A)⟫ + twg A * ⟪y (1380 + A), y (1380 + A)⟫) / 2
      refine le_trans (le_of_eq ?_) ((tower_le H.T t hA ((1 / 2 : ℝ) • (y (1380 + A) - x (1380 + A)))).trans ?_)
      --> ⊢ … = QV 120 (fun k => (cr t (twZ (A * 120 + k))) ((1 / 2) • (y (1380 + A) - x (1380 + A)))) fun k l => twGr A (tri k l)
      · unfold QV; sc i hi; sc j hj; /-> i : ℕ;  hi : i < 120;  j : ℕ;  hj : j < 120  ⊢ (fun k l => twGr A (tri k l)) i j * ⟪… i, (fun k => (cr t (twZ (A * 120 + k))) ((1 / 2) • (y (1380 + (A * 120 + k) / 120) - x (1380 + (A * 120 + k) / 120)))) j⟫ = (fun k l => twGr A (tri k l)) i j * ⟪… i, (fun k => (cr t (twZ (A * 120 + k))) ((1 / 2) • (y (1380 + A) - x (1380 + A)))) j⟫ -/ simp only [d _ _ hi, d _ _ hj]
      --> ⊢ twg A * ⟪(1 / 2) • (y (1380 + A) - x (1380 + A)), (1 / 2) • (y (1380 + A) - x (1380 + A))⟫ ≤ …
      have := mul_nonneg (H.T.2.2.2.2.1 A hA).1.le (real_inner_self_nonneg (x := y (1380 + A) + x (1380 + A)))
      --> this : 0 ≤ twg A * ⟪y (1380 + A) + x (1380 + A), y (1380 + A) + x (1380 + A)⟫
      simp only [real_inner_smul_left, inner_smul_right, inner_sub_left, inner_sub_right, inner_add_left, inner_add_right] at this ⊢; /-> this : 0 ≤ twg A * (⟪y (1380 + A), y (1380 + A)⟫ + ⟪x (1380 + A), y (1380 + A)⟫ + (⟪y (1380 + A), x (1380 + A)⟫ + ⟪x (1380 + A), x (1380 + A)⟫))  ⊢ twg A * (1 / 2 * (1 / 2 * (⟪y (1380 + A), y (1380 + A)⟫ - ⟪x (1380 + A), y (1380 + A)⟫) - 1 / 2 * (⟪y (1380 + A), x (1380 + A)⟫ - ⟪x (1380 + A), x (1380 + A)⟫))) ≤ … -/ linarith)
    (o s fun k => cr t (twZ k) ((1 / 2 : ℝ) • (y (1380 + k / 120) - x (1380 + k / 120))))
  --> o' : ∀ (s t : ℕ) (x y : ℕ → Fock), QV 168 (fun p => ((an s) (md S p)) v) (Mm S) + (R s t y - R s t x) - (N x + N y) / 2 ≤ ∑ i with spin up i = s, ((∫ (x : Config 7), gradSqOf i ψ x) / 2 + ∫ (x : Config 7), oV 4 (x i) * ψ x ^ 2)
  have two (f : ℕ → ℝ) : ∑ s ∈ range 2, f s = f 0 + f 1 := by simp [sum_range_succ]
  simp only [two] at e0 e2 ⊢
  --> e0 : Cst 4 + (∑ i with spin up i = 0, … + ∑ i with spin up i = 1, ((∫ (x : Config 7), gradSqOf i ψ x) / 2 + ∫ (x : Config 7), oV 4 (x i) * ψ x ^ 2)) + … ≤ (molecule 7 up nuclei).energy ψ
  --> e2 : … + ∑ x, ∑ x_1 < x, ∫ (x_2 : Config 7), ur ‖x_2 x - x_2 x_1‖ * ψ x_2 ^ 2 = ((∑ i with spin up i = 0, ∑ j with spin up j = 0 ∧ j ≠ i, …) + ∑ i with spin up i = 0, ∑ j with spin up j = 1 ∧ j ≠ i, …) + ((∑ i with spin up i = 1, ∑ j with spin up j = 0 ∧ j ≠ i, ∫ (x : Config 7), ur ‖x i - x j‖ * ψ x ^ 2) + ∑ i with spin up i = 1, ∑ j with spin up j = 1 ∧ j ≠ i, ∫ (x : Config 7), ur ‖x i - x j‖ * ψ x ^ 2)
  --> ⊢ Cst 4 + (QV 168 (fun p => ((an 0) (md S p)) v) (Mm S) + QV 168 (fun p => ((an 1) (md S p)) v) (Mm S)) + (((PL S (l 0 0) fun p q => ((an 0) (md S q)) (((an 0) (md S p)) v)) + PL S (l 0 1) fun p q => ((an 1) (md S q)) (((an 0) (md S p)) v)) + ((PL S (l 1 0) fun p q => ((an 0) (md S q)) (((an 1) (md S p)) v)) + PL S (l 1 1) fun p q => ((an 1) (md S q)) (((an 1) (md S p)) v))) ≤ (molecule 7 up nuclei).energy ψ
  linarith [p' 0 0, p' 0 1, p' 1 0, p' 1 1, o' 0 1 (l 0 1) (l 1 0), o' 1 0 (l 1 0) (l 0 1), n0 (l 0 0), n0 (l 1 1)]
end QM
end
end

-- Module Cfg
def Cfg.Facts : Prop :=
  (∀ «C» : ℕ, «C» < (256 : ℕ) → (∀ «i» : ℕ, «i» < (8 : ℕ) → (((Numerics.«cadd» «C» «i») < (256 : ℕ)) ∧ (∀ «k» : ℕ, «k» < (8 : ℕ) → ((Numerics.«cbit» (Numerics.«cadd» «C» «i») «k») = (if («k» = «i») then (1 : ℕ) else (Numerics.«cbit» «C» «k»))))))) ∧
  (∀ «n» : ℕ, «n» < (8 : ℕ) → (∀ «C» : ℕ, «C» < ((2 : ℕ) ^ «n») → ((Numerics.«cbit» «C» «n») = (0 : ℕ)))) ∧
  (∀ «d» : ℕ, «d» < (1024 : ℕ) → (∀ «a» : ℕ, «a» < (16 : ℕ) → (((Numerics.«zs» «d» «a») = (0 : ℝ)) ∨ (((Numerics.«zs» «d» «a») * (Numerics.«zs» «d» «a»)) = (1 : ℝ))))) ∧
  True
section
noncomputable section
namespace QM
set_option maxHeartbeats 60000
open Real Finset Numerics MeasureTheory
open scoped RealInnerProductSpace
def Null (w : Fock) : Prop := ∀ x, ⟪w, x⟫ = 0
theorem Null.r {w : Fock} (h : Null w) (x : Fock) : ⟪x, w⟫ = 0 := (real_inner_comm ..).trans (h x)
theorem null_zero : Null 0 := fun _ => inner_zero_left _
def Nn (s : ℕ) : Module.End ℝ Fock := Fock.number s fun _ => 1
section
variable (s t : ℕ) (f : RS) (x y : Fock)
theorem Nn_symm : ⟪Nn s x, y⟫ = ⟪x, Nn s y⟫ := Fock.inner_number s x y measurable_const fun _ => le_rfl
theorem Nn_an : Nn s (an t f x) = an t f (Nn s x) - (if t = s then 1 else 0 : ℝ) • an t f x := by
  refine (Fock.number_destroy s t x (rapid_fn f) measurable_const fun _ => le_rfl).trans ?_
  --> ⊢ ((Fock.destroy t (fn f)) ((Fock.number s fun x => 1) x) - if t = s then (Fock.destroy t fun y => 1 * fn f y) x else 0) = …
  simp only [one_mul, ite_smul, one_smul, zero_smul]; /-> ⊢ (… - if t = s then (Fock.destroy t fun y => fn f y) x else 0) = ((an t) f) ((Nn s) x) - if t = s then ((an t) f) x else 0 -/ rfl
theorem Nn_cr : Nn s (cr t f x) = cr t f (Nn s x) + (if t = s then 1 else 0 : ℝ) • cr t f x := by
  refine (Fock.number_create s t x (rapid_fn f) measurable_const fun _ => le_rfl).trans ?_
  --> ⊢ ((Fock.create t (fn f)) ((Fock.number s fun x => 1) x) + if t = s then (Fock.create t fun y => 1 * fn f y) x else 0) = …
  simp only [one_mul, ite_smul, one_smul, zero_smul]; /-> ⊢ (… + if t = s then (Fock.create t fun y => fn f y) x else 0) = (cr t f) ((Nn s) x) + if t = s then (cr t f) x else 0 -/ rfl
theorem Nn_pos : 0 ≤ ⟪x, Nn s x⟫ :=
  FockSpace.sum_remove_le x (s := (∅ : Finset ℕ)) (f := 0) (by simp) (FockSpace.Bounded.onSpin (v := fun _ => 1) ⟨measurable_const, _, fun _ => le_rfl⟩ s) fun u _ =>
    integral_nonneg fun p => by
      --> ⊢ 0 p ≤ FockSpace.onSpin s (fun x => 1) p * u p * u p
      simp only [FockSpace.onSpin, mul_assoc]; /-> ⊢ 0 p ≤ (if p.1.spin = s then 1 else 0) * (1 * (u p * u p)) -/ exact mul_nonneg (by positivity) (by simpa using mul_self_nonneg _)
end
def Gd (w : Fock) (r : ℕ → ℝ) : Prop := ∀ s, Nn s w = r s • w
variable {w x : Fock} {r : ℕ → ℝ}
theorem Gd.an (h : Gd w r) (t f) : Gd (an t f w) fun s => r s - if t = s then 1 else 0 := fun s => by rw [Nn_an, h, map_smul, sub_smul]
theorem Gd.cr (h : Gd w r) (t f) : Gd (cr t f w) fun s => r s + if t = s then 1 else 0 := fun s => by rw [Nn_cr, h, map_smul, add_smul]
theorem Gd.null (h : Gd w r) (s) (k : r s < 0) : Null w := fun x => by
  --> ⊢ ⟪w, x⟫ = 0
  have p := Nn_pos s w; rw [h, inner_smul_right] at p
  --> p : 0 ≤ r s * ⟪w, w⟫
  have z : ⟪w, w⟫ = 0 := le_antisymm (by nlinarith) real_inner_self_nonneg
  have := real_inner_mul_inner_self_le w x; rw [z] at this; /-> this : ⟪w, x⟫ * ⟪w, x⟫ ≤ 0 * ⟪x, x⟫ -/ nlinarith
def Lab (w : Fock) (k : ℕ) : Prop := Null w ∨ k < 64 ∧ (8 : ℝ) • Nn 0 w + Nn 1 w = (k : ℝ) • w
theorem Lab.orth {k l} (h : Lab w k) (g : Lab x l) (n : k ≠ l) : ⟪w, x⟫ = 0 := by
  obtain h | ⟨-, h⟩ := h; /-> h : Null w -/ exact h x
  --> h : 8 • (Nn 0) w + (Nn 1) w = ↑k • w
  obtain g | ⟨-, g⟩ := g; /-> g : Null x -/ exact g.r w
  --> g : 8 • (Nn 0) x + (Nn 1) x = ↑l • x
  have : ⟪(k : ℝ) • w, x⟫ = ⟪w, (l : ℝ) • x⟫ := by
    rw [← h, ← g]; /-> ⊢ ⟪8 • (Nn 0) w + (Nn 1) w, x⟫ = ⟪w, 8 • (Nn 0) x + (Nn 1) x⟫ -/ simp only [inner_add_left, inner_add_right, real_inner_smul_left, inner_smul_right, Nn_symm]
  simpa [real_inner_smul_left, inner_smul_right, n] using this
theorem Lab.null {k} (h : Lab w k) (n : ¬k < 64) : Null w := h.resolve_right fun h => n h.1
theorem Lab.dead {S C n b} (h : Lab w (label S C n b)) (k : live S C n b ≠ 1) : Null w := h.null (by rw [label, if_neg k]; /-> ⊢ ¬64 < 64 -/ omega)
theorem schur (B : Module.End ℝ Fock) (hs : ∀ x y, ⟪B x, y⟫ = ⟪x, B y⟫) (hp : ∀ x, 0 ≤ ⟪x, B x⟫) {n f} (h : psd n f) (x : ℕ → Fock) :
    0 ≤ BV n n x (fun i => B (x i)) f := by
  have : (Matrix.of fun i j : Fin n => ⟪x i, B (x j)⟫).PosSemidef := by
    refine .of_dotProduct_mulVec_nonneg (by ext i j; exact (real_inner_comm ..).trans (hs ..)) fun c => (hp (∑ i, c i • x i)).trans_eq ?_
    --> c : Fin n → ℝ
    --> ⊢ ⟪∑ i, c i • x ↑i, B (∑ i, c i • x ↑i)⟫ = star c ⬝ᵥ (Matrix.of fun i j => ⟪x ↑i, B (x ↑j)⟫).mulVec c
    rw [sum_inner]; sc i hi; simp [real_inner_smul_left, inner_sum, inner_smul_right, Matrix.mulVec, dotProduct, mul_sum]; sc j hj; /-> i : Fin n;  hi : i ∈ univ;  j : Fin n;  hj : j ∈ univ  ⊢ c j * (c i * ⟪x ↑i, B (x ↑j)⟫) = c i * (⟪x ↑i, B (x ↑j)⟫ * c j) -/ ring
  obtain ⟨k, v, e⟩ := Matrix.posSemidef_iff_eq_sum_vecMulVec.1 this
  --> k : ℕ;  v : Fin k → Fin n → ℝ
  --> e : (Matrix.of fun i j => ⟪x ↑i, B (x ↑j)⟫) = ∑ i, Matrix.vecMulVec (v i) (star (v i))
  have e' (i j : Fin n) : ⟪x i, B (x j)⟫ = ∑ a, v a i * v a j := by
    simpa [Matrix.sum_apply, Matrix.vecMulVec_apply] using congrFun₂ e i j
  simp only [BV, sum_range, e', mul_sum, sum_comm (t := (univ : Finset (Fin k)))]
  --> ⊢ 0 ≤ ∑ y, ∑ x, ∑ x_1, f ↑x ↑x_1 * (v y x * v y x_1)
  refine sum_nonneg fun a _ => (h fun i => if h : i < n then v a ⟨i, h⟩ else 0).trans_eq ?_
  --> a : Fin k;  x✝ : a ∈ univ
  --> ⊢ (∑ i ∈ range n, ∑ j ∈ range n, (if h : i < n then v a ⟨i, h⟩ else 0) * f i j * if h : j < n then v a ⟨j, h⟩ else 0) = ∑ x, ∑ x_1, f ↑x ↑x_1 * (v a x * v a x_1)
  simp only [sum_range, Fin.is_lt, dite_true]; congr! 2; ring
structure Ctx where
  S : ℕ
  hS : S < 2
  H : F2
  F : Cfg.Facts
  v : Fock
  gr : Gd v fun s => spinCount 7 (4 + S) s
theorem cpar_sq (C n : ℕ) : cpar C n * cpar C n = 1 := by
  rw [cpar, ← prod_mul_distrib]; exact prod_eq_one fun _ _ => by split_ifs <;> simp
namespace Ctx
variable (K : Ctx) {C i c d p q : ℕ}
def A (s p : ℕ) := an s (md K.S p)
def B (s p : ℕ) := cr s (md K.S p)
theorem AA (s p t q x) : K.A s p (K.A t q x) = -K.A t q (K.A s p x) := an_an ..
theorem A2 (s p x) : K.A s p (K.A s p x) = 0 := by linear_combination (norm := module) (1 / 2 : ℝ) • K.AA s p s p x
theorem AB (hp : p < 168) (hq : q < 168) (s t x) : K.A s p (K.B t q x) = (if s = t ∧ p = q then x else 0) - K.B t q (K.A s p x) := by
  rw [A, B, an_cr, md_dot K.H.T K.hS hp hq]; /-> ⊢ (if s = t then if p = q then 1 else 0 else 0) • x - (cr t (md K.S q)) (((an s) (md K.S p)) x) = (if s = t ∧ p = q then x else 0) - (cr t (md K.S q)) (((an s) (md K.S p)) x) -/ simp [ite_and]
theorem Aj (s p x y) : ⟪K.A s p x, y⟫ = ⟪x, K.B s p y⟫ := an_adj ..
theorem Bj (s p x y) : ⟪K.B s p x, y⟫ = ⟪x, K.A s p y⟫ := cr_adj ..
theorem iso1 (hp : p < 168) (s x y) : ⟪K.A s p (K.B s p x), K.A s p (K.B s p y)⟫ = ⟪x, y⟫ - ⟪K.A s p x, K.A s p y⟫ := by
  rw [K.AB hp hp s s x, inner_sub_left, Bj, A2, K.AB hp hp]; /-> ⊢ ⟪if s = s ∧ p = p then x else 0, (if s = s ∧ p = p then y else 0) - (K.B s p) ((K.A s p) y)⟫ - ⟪(K.A s p) x, 0⟫ = ⟪x, y⟫ - ⟪(K.A s p) x, (K.A s p) y⟫ -/ simp [inner_sub_right, Aj]
def Tn (K : Ctx) (C : ℕ) : ℕ → Module.End ℝ Fock
  | 0 => 1
  | n + 1 => (if cbit C n = 1 then K.A (n / 4) (n % 4) else K.A (n / 4) (n % 4) * K.B (n / 4) (n % 4)) * Tn K C n
theorem Tn_succ (C n x) : K.Tn C (n + 1) x = if cbit C n = 1 then K.A (n / 4) (n % 4) (K.Tn C n x) else K.A (n / 4) (n % 4) (K.B (n / 4) (n % 4) (K.Tn C n x)) := by
  rw [Tn]; /-> ⊢ ((if cbit C n = 1 then K.A (n / 4) (n % 4) else K.A (n / 4) (n % 4) * K.B (n / 4) (n % 4)) * K.Tn C n) x = … -/ split_ifs <;> rfl
theorem Tn_bits {C D n} (h : ∀ k < n, cbit C k = cbit D k) : K.Tn C n = K.Tn D n := by
  induction n with
  --> h : ∀ k < 0, cbit C k = cbit D k  ⊢ K.Tn C 0 = K.Tn D 0
  | zero => rfl
  --> i : (∀ k < n, cbit C k = cbit D k) → K.Tn C n = K.Tn D n;  h : ∀ k < n + 1, cbit C k = cbit D k
  --> ⊢ K.Tn C (n + 1) = K.Tn D (n + 1)
  | succ n i => rw [Tn, Tn, h n (by omega), i fun k _ => h k (by omega)]
theorem Tn_add (hC : C < 256) (hi : i < 8) : K.Tn (cadd C i) i = K.Tn C i ∧ cbit (cadd C i) i = 1 :=
  ⟨K.Tn_bits fun k hk => by rw [(K.F.1 C hC i hi).2 k (by omega), if_neg hk.ne], by rw [(K.F.1 C hC i hi).2 i hi, if_pos rfl]⟩
theorem Tn_odd {n s} (hp : p < 168) (h : ∀ k < n, ¬(s = k / 4 ∧ p = k % 4)) (C x) : K.Tn C n (K.A s p x) = cpar C n • K.A s p (K.Tn C n x) := by
  induction n with
  --> h : ∀ k < 0, ¬(s = k / 4 ∧ p = k % 4)
  --> ⊢ (K.Tn C 0) ((K.A s p) x) = cpar C 0 • (K.A s p) ((K.Tn C 0) x)
  | zero => simp [Tn, cpar]
  | succ n i =>
    --> i : (∀ k < n, ¬(s = k / 4 ∧ p = k % 4)) → (K.Tn C n) ((K.A s p) x) = cpar C n • (K.A s p) ((K.Tn C n) x)
    --> h : ∀ k < n + 1, ¬(s = k / 4 ∧ p = k % 4)
    --> ⊢ (K.Tn C (n + 1)) ((K.A s p) x) = cpar C (n + 1) • (K.A s p) ((K.Tn C (n + 1)) x)
    rw [Tn_succ, Tn_succ, i fun k _ => h k (by omega), cpar, cpar, prod_range_succ]
    split_ifs <;> simp [K.AA s p (n / 4), K.AB hp (show n % 4 < 168 by omega), h n n.lt_succ_self]
def T (C : ℕ) := K.Tn C 8
theorem T_odd (hp : p < 164) (C s x) : K.T C (K.A s (4 + p) x) = cpar C 8 • K.A s (4 + p) (K.T C x) := K.Tn_odd (by omega) (by omega) ..
theorem T_core (hC : C < 256) (hp : p < 4) {s} (hs : s < 2) (x) : K.T C (K.A s p x) = csgn C (p + 4 * s) • K.T (cadd C (p + 4 * s)) x := by
  obtain ⟨i, hi, rfl, rfl⟩ : ∃ i < 8, i % 4 = p ∧ i / 4 = s := ⟨p + 4 * s, by omega⟩
  --> ⊢ (K.T C) ((K.A (i / 4) (i % 4)) x) = csgn C (i % 4 + 4 * (i / 4)) • (K.T (cadd C (i % 4 + 4 * (i / 4)))) x
  rw [Nat.mod_add_div]
  --> ⊢ (K.T C) ((K.A (i / 4) (i % 4)) x) = csgn C i • (K.T (cadd C i)) x
  suffices ∀ n, i + 1 ≤ n → n ≤ 8 → K.Tn C n (K.A (i / 4) (i % 4) x) = csgn C i • K.Tn (cadd C i) n x from this 8 hi le_rfl
  refine Nat.le_induction (fun _ => ?_) fun n h e k => ?_
  --> x✝ : i + 1 ≤ 8  ⊢ (K.Tn C (i + 1)) ((K.A (i / 4) (i % 4)) x) = csgn C i • (K.Tn (cadd C i) (i + 1)) x
  · rw [Tn_succ, Tn_succ, (K.Tn_add hC hi).1, (K.Tn_add hC hi).2, K.Tn_odd (by omega) (by omega), csgn, K.AB (by omega) (by omega)]
    by_cases h : cbit C i = 1 <;> simp [A2, h]
  --> n : ℕ;  h : i + 1 ≤ n
  --> e : n ≤ 8 → (K.Tn C n) ((K.A (i / 4) (i % 4)) x) = csgn C i • (K.Tn (cadd C i) n) x;  k : n + 1 ≤ 8
  --> ⊢ (K.Tn C (n + 1)) ((K.A (i / 4) (i % 4)) x) = csgn C i • (K.Tn (cadd C i) (n + 1)) x
  · rw [Tn_succ, Tn_succ, e (by omega), (K.F.1 C hC i hi).2 n k, if_neg (show n ≠ i by omega)]; /-> ⊢ (if cbit C n = 1 then (K.A (n / 4) (n % 4)) (csgn C i • (K.Tn (cadd C i) n) x) else (K.A (n / 4) (n % 4)) ((K.B (n / 4) (n % 4)) (csgn C i • (K.Tn (cadd C i) n) x))) = csgn C i • if cbit C n = 1 then (K.A (n / 4) (n % 4)) ((K.Tn (cadd C i) n) x) else (K.A (n / 4) (n % 4)) ((K.B (n / 4) (n % 4)) ((K.Tn (cadd C i) n) x)) -/ simp
theorem T_iso (x y) : ∑ C ∈ range 256, ⟪K.T C x, K.T C y⟫ = ⟪x, y⟫ := by
  suffices ∀ n ≤ 8, ∑ C ∈ range (2 ^ n), ⟪K.Tn C n x, K.Tn C n y⟫ = ⟪x, y⟫ from this 8 le_rfl
  intro n; induction n with
  --> ⊢ 0 ≤ 8 → ∑ C ∈ range (2 ^ 0), ⟪(K.Tn C 0) x, (K.Tn C 0) y⟫ = ⟪x, y⟫
  | zero => simp [Tn]
  | succ n i =>
    --> n : ℕ;  i : n ≤ 8 → ∑ C ∈ range (2 ^ n), ⟪(K.Tn C n) x, (K.Tn C n) y⟫ = ⟪x, y⟫
    --> ⊢ n + 1 ≤ 8 → ∑ C ∈ range (2 ^ (n + 1)), ⟪(K.Tn C (n + 1)) x, (K.Tn C (n + 1)) y⟫ = ⟪x, y⟫
    intro h; rw [← i (by omega), sum_app (2 ^ n) (2 ^ n) (by ring), ← sum_add_distrib]; sc C hC
    --> h : n + 1 ≤ 8;  C : ℕ;  hC : C < 2 ^ n
    --> ⊢ … + ⟪(K.Tn (2 ^ n + C) (n + 1)) x, (K.Tn (2 ^ n + C) (n + 1)) y⟫ = ⟪(K.Tn C n) x, (K.Tn C n) y⟫
    have b := K.F.2.1 n h C hC
    --> b : cbit C n = 0
    have a := K.Tn_add (hC.trans (Nat.pow_lt_pow_right one_lt_two h)) h
    --> a : K.Tn (cadd C n) n = K.Tn C n ∧ cbit (cadd C n) n = 1
    rw [cadd, if_neg (by omega), add_comm] at a
    --> a : K.Tn (2 ^ n + C) n = K.Tn C n ∧ cbit (2 ^ n + C) n = 1
    simp [Tn_succ, a, b, K.iso1 (show n % 4 < 168 by omega)]
theorem T_adj (C w) : ∃ z, ∀ x, ⟪z, x⟫ = ⟪w, K.T C x⟫ := by
  unfold T; generalize 8 = n; induction n generalizing w with
  --> ⊢ ∃ z, ∀ (x : Fock), ⟪z, x⟫ = ⟪w, (K.Tn C 0) x⟫
  | zero => exact ⟨w, fun _ => rfl⟩
  --> n : ℕ;  i : ∀ (w : Fock), ∃ z, ∀ (x : Fock), ⟪z, x⟫ = ⟪w, (K.Tn C n) x⟫
  --> ⊢ ∃ z, ∀ (x : Fock), ⟪z, x⟫ = ⟪w, (K.Tn C (n + 1)) x⟫
  | succ n i => simp only [Tn_succ]; split_ifs
                --> h✝ : cbit C n = 1  ⊢ ∃ z, ∀ (x : Fock), ⟪z, x⟫ = ⟪w, (K.A (n / 4) (n % 4)) ((K.Tn C n) x)⟫
                · simp only [← Bj]; /-> ⊢ ∃ z, ∀ (x : Fock), ⟪z, x⟫ = ⟪(K.B (n / 4) (n % 4)) w, (K.Tn C n) x⟫ -/ exact i _
                --> h✝ : ¬cbit C n = 1
                --> ⊢ ∃ z, ∀ (x : Fock), ⟪z, x⟫ = ⟪w, (K.A (n / 4) (n % 4)) ((K.B (n / 4) (n % 4)) ((K.Tn C n) x))⟫
                · simp only [← Bj, ← Aj]; /-> ⊢ ∃ z, ∀ (x : Fock), ⟪z, x⟫ = ⟪(K.A (n / 4) (n % 4)) ((K.B (n / 4) (n % 4)) w), (K.Tn C n) x⟫ -/ exact i _
theorem T_gd (h : Gd w r) (C) : Gd (K.T C w) fun s => r s - cpop C s := by
  unfold T cpop; generalize 8 = n; induction n with
  --> ⊢ Gd ((K.Tn C 0) w) fun s => r s - ↑(∑ i ∈ range 0, if cbit C i = 1 ∧ i / 4 = s then 1 else 0)
  | zero => simpa [Tn]
  | succ n i =>
    --> n : ℕ
    --> i : Gd ((K.Tn C n) w) fun s => r s - ↑(∑ i ∈ range n, if cbit C i = 1 ∧ i / 4 = s then 1 else 0)
    --> ⊢ Gd ((K.Tn C (n + 1)) w) fun s => r s - ↑(∑ i ∈ range (n + 1), if cbit C i = 1 ∧ i / 4 = s then 1 else 0)
    intro s; simp only [Tn_succ, sum_range_succ]; by_cases b : cbit C n = 1
    --> s : ℕ;  b : cbit C n = 1
    --> ⊢ (Nn s) (if cbit C n = 1 then (K.A (n / 4) (n % 4)) ((K.Tn C n) w) else (K.A (n / 4) (n % 4)) ((K.B (n / 4) (n % 4)) ((K.Tn C n) w))) = (r s - ↑((∑ i ∈ range n, …) + if cbit C n = 1 ∧ n / 4 = s then 1 else 0)) • if cbit C n = 1 then (K.A (n / 4) (n % 4)) ((K.Tn C n) w) else (K.A (n / 4) (n % 4)) ((K.B (n / 4) (n % 4)) ((K.Tn C n) w))
    · rw [if_pos b, A, i.an]; congr 1; simp only [b, true_and]; push_cast; /-> ⊢ ((r s - ∑ x ∈ range n, if cbit C x = 1 ∧ x / 4 = s then 1 else 0) - if n / 4 = s then 1 else 0) = r s - ((∑ x ∈ range n, if cbit C x = 1 ∧ x / 4 = s then 1 else 0) + if n / 4 = s then 1 else 0) -/ ring
    --> s : ℕ;  b : ¬cbit C n = 1
    --> ⊢ (Nn s) (if cbit C n = 1 then (K.A (n / 4) (n % 4)) ((K.Tn C n) w) else (K.A (n / 4) (n % 4)) ((K.B (n / 4) (n % 4)) ((K.Tn C n) w))) = (r s - ↑((∑ i ∈ range n, …) + if cbit C n = 1 ∧ n / 4 = s then 1 else 0)) • if cbit C n = 1 then (K.A (n / 4) (n % 4)) ((K.Tn C n) w) else (K.A (n / 4) (n % 4)) ((K.B (n / 4) (n % 4)) ((K.Tn C n) w))
    · rw [if_neg b, A, B, (i.cr _ _).an]; congr 1; /-> ⊢ (fun s => (r s - ↑… + if n / 4 = s then 1 else 0) - if n / 4 = s then 1 else 0) s = r s - ↑((∑ i ∈ range n, if cbit C i = 1 ∧ i / 4 = s then 1 else 0) + …) -/ simp [b]
theorem T_lab (h : Gd w r) (C n b : ℕ) (hb : b ≤ n) (h0 : r 0 = 4 + K.S + b - n) (h1 : r 1 = 3 - K.S - b) : Lab (K.T C w) (label K.S C n b) := by
  have g := K.T_gd h C; have := K.hS
  --> g : Gd ((K.T C) w) fun s => r s - ↑(cpop C s);  this : K.S < 2
  by_cases a : cpop C 0 + n ≤ 4 + K.S + b; swap
  --> a : ¬cpop C 0 + n ≤ 4 + K.S + b
  · exact .inl (g.null 0 (by rify at a; /-> a : ¬↑(cpop C 0) + ↑n ≤ 4 + ↑K.S + ↑b  ⊢ r 0 - ↑(cpop C 0) < 0 -/ linarith))
  --> a : cpop C 0 + n ≤ 4 + K.S + b
  by_cases c : cpop C 1 + b + K.S ≤ 3; swap
  --> c : ¬cpop C 1 + b + K.S ≤ 3
  · exact .inl (g.null 1 (by rify at c; /-> c : ¬↑(cpop C 1) + ↑b + ↑K.S ≤ 3  ⊢ r 1 - ↑(cpop C 1) < 0 -/ linarith))
  --> c : cpop C 1 + b + K.S ≤ 3
  rw [label, live, if_pos (if_pos ⟨a, c⟩)]; refine .inr ⟨by omega, ?_⟩
  --> ⊢ 8 • (Nn 0) ((K.T C) w) + (Nn 1) ((K.T C) w) = ↑((4 + K.S + b - (cpop C 0 + n)) * 8 + (3 - (cpop C 1 + b + K.S))) • (K.T C) w
  rw [g, g]; push_cast [a, c, h0, h1]; /-> ⊢ 8 • (4 + ↑K.S + ↑b - ↑n - ↑(cpop C 0)) • (K.T C) w + (3 - ↑K.S - ↑b - ↑(cpop C 1)) • (K.T C) w = ((4 + ↑K.S + ↑b - (↑(cpop C 0) + ↑n)) * 8 + (3 - (↑(cpop C 1) + ↑b + ↑K.S))) • (K.T C) w -/ module
attribute [irreducible] T
theorem num_le (s : ℕ) : ∀ m ≤ 164, ∀ x, ∑ p ∈ range m, ⟪K.A s (4 + p) x, K.A s (4 + p) x⟫ ≤ ⟪x, Nn s x⟫ := by
  intro m; induction m with
  --> ⊢ 0 ≤ 164 → ∀ (x : Fock), ∑ p ∈ range 0, ⟪(K.A s (4 + p)) x, (K.A s (4 + p)) x⟫ ≤ ⟪x, (Nn s) x⟫
  | zero => exact fun _ => Nn_pos s
  | succ m i =>
    --> m : ℕ
    --> i : m ≤ 164 → ∀ (x : Fock), ∑ p ∈ range m, ⟪(K.A s (4 + p)) x, (K.A s (4 + p)) x⟫ ≤ ⟪x, (Nn s) x⟫
    --> ⊢ m + 1 ≤ 164 → ∀ (x : Fock), ∑ p ∈ range (m + 1), ⟪(K.A s (4 + p)) x, (K.A s (4 + p)) x⟫ ≤ ⟪x, (Nn s) x⟫
    intro h x; have l : 4 + m < 168 := by omega
    --> h : m + 1 ≤ 164;  x : Fock
    have a := add_le_add (i (by omega) (K.A s (4 + m) x)) (i (by omega) (K.A s (4 + m) (K.B s (4 + m) x)))
    --> a : ∑ p ∈ range m, ⟪(K.A s (4 + p)) ((K.A s (4 + m)) x), (K.A s (4 + p)) ((K.A s (4 + m)) x)⟫ + ∑ p ∈ range m, ⟪(K.A s (4 + p)) ((K.A s (4 + m)) ((K.B s (4 + m)) x)), (K.A s (4 + p)) ((K.A s (4 + m)) ((K.B s (4 + m)) x))⟫ ≤ ⟪(K.A s (4 + m)) x, (Nn s) ((K.A s (4 + m)) x)⟫ + ⟪(K.A s (4 + m)) ((K.B s (4 + m)) x), (Nn s) ((K.A s (4 + m)) ((K.B s (4 + m)) x))⟫
    have n1 (x) : Nn s (K.A s (4 + m) x) = K.A s (4 + m) (Nn s x) - K.A s (4 + m) x := by simp [A, Nn_an]
    have n2 : Nn s (K.B s (4 + m) x) = K.B s (4 + m) (Nn s x) + K.B s (4 + m) x := by simp [B, Nn_cr]
    rw [n1, n1, n2, map_add, add_sub_cancel_right, K.iso1 l, inner_sub_right, ← sum_add_distrib,
      sum_congr rfl (g := fun p => ⟪K.A s (4 + p) x, K.A s (4 + p) x⟫) fun p hp => ?_] at a
    --> a : ∑ p ∈ range m, ⟪(K.A s (4 + p)) x, (K.A s (4 + p)) x⟫ ≤ ⟪(K.A s (4 + m)) x, (K.A s (4 + m)) ((Nn s) x)⟫ - ⟪(K.A s (4 + m)) x, (K.A s (4 + m)) x⟫ + (⟪x, (Nn s) x⟫ - ⟪(K.A s (4 + m)) x, (K.A s (4 + m)) ((Nn s) x)⟫)
    · rw [sum_range_succ]; /-> ⊢ ∑ x_1 ∈ range m, ⟪(K.A s (4 + x_1)) x, (K.A s (4 + x_1)) x⟫ + ⟪(K.A s (4 + m)) x, (K.A s (4 + m)) x⟫ ≤ ⟪x, (Nn s) x⟫ -/ linarith
    --> a : ∑ x_1 ∈ range m, (⟪(K.A s (4 + x_1)) ((K.A s (4 + m)) x), (K.A s (4 + x_1)) ((K.A s (4 + m)) x)⟫ + ⟪(K.A s (4 + x_1)) …, (K.A s (4 + x_1)) …⟫) ≤ ⟪(K.A s (4 + m)) x, (K.A s (4 + m)) ((Nn s) x)⟫ - ⟪(K.A s (4 + m)) x, (K.A s (4 + m)) x⟫ + (⟪x, (Nn s) x⟫ - ⟪(K.A s (4 + m)) x, (K.A s (4 + m)) ((Nn s) x)⟫)
    --> p : ℕ;  hp : p ∈ range m
    --> ⊢ ⟪(K.A s (4 + p)) ((K.A s (4 + m)) x), (K.A s (4 + p)) ((K.A s (4 + m)) x)⟫ + ⟪(K.A s (4 + p)) ((K.A s (4 + m)) ((K.B s (4 + m)) x)), (K.A s (4 + p)) ((K.A s (4 + m)) ((K.B s (4 + m)) x))⟫ = …
    rw [mem_range] at hp
    --> hp : p < m
    rw [K.AA s (4 + p), K.AA s (4 + p), K.AB (by omega) l, if_neg (by omega)]
    --> ⊢ ⟪-(K.A s (4 + m)) ((K.A s (4 + p)) x), -(K.A s (4 + m)) ((K.A s (4 + p)) x)⟫ + ⟪-(K.A s (4 + m)) (0 - (K.B s (4 + m)) ((K.A s (4 + p)) x)), -(K.A s (4 + m)) (0 - (K.B s (4 + m)) ((K.A s (4 + p)) x))⟫ = …
    simp only [zero_sub, map_neg, neg_neg, inner_neg_neg, K.iso1 l]; /-> ⊢ ⟪(K.A s (4 + m)) ((K.A s (4 + p)) x), (K.A s (4 + m)) ((K.A s (4 + p)) x)⟫ + (… - ⟪(K.A s (4 + m)) ((K.A s (4 + p)) x), (K.A s (4 + m)) ((K.A s (4 + p)) x)⟫) = ⟪(K.A s (4 + p)) x, (K.A s (4 + p)) x⟫ -/ ring
def u (C : ℕ) := K.T C K.v
def y (c p : ℕ) := K.T (c / 2) (K.A (c % 2) p K.v)
def X (d p q : ℕ) := K.T (d / 4) (K.A (d % 2) q (K.A (d / 2 % 2) p K.v))
def xh (d s : ℕ) := K.X d (bp1 s) (bp2 s)
theorem y_eq (C p : ℕ) {s} (h : s < 2) : K.y (C * 2 + s) p = K.T C (K.A s p K.v) := by
  rw [y, show (C * 2 + s) / 2 = C by omega, show (C * 2 + s) % 2 = s by omega]
theorem X_eq (c p q : ℕ) {t} (h : t < 2) : K.X (c * 2 + t) p q = K.T (c / 2) (K.A t q (K.A (c % 2) p K.v)) := by
  rw [X, show (c * 2 + t) / 2 = c by omega, show (c * 2 + t) % 2 = t by omega, show (c * 2 + t) / 4 = c / 2 by omega]
theorem y_core (hc : c < 512) (hp : p < 4) : K.y c p = ys c p • K.u (yu c p) := K.T_core (by omega) hp (by omega) _
include K in
theorem yu_lt (hc : c < 512) (hp : p < 4) : yu c p < 256 := (K.F.1 _ (by omega) _ (by omega)).1
include K in
theorem xc_lt (hd : d < 1024) (hi : i < 8) : xc d i < 512 := by
  have := (K.F.1 (d / 4) (by omega) (xi d i) (by unfold xi; split_ifs <;> omega)).1
  --> this : cadd (d / 4) (xi d i) < 256
  unfold xc; /-> ⊢ (cadd (d / 4) (xi d i) * 2 + if i < 4 then d / 2 % 2 else d % 2) < 512 -/ split_ifs <;> omega
include K in
theorem zu_lt (hd : d < 1024) (hi : i < 16) : zu d i < 256 := K.yu_lt (K.xc_lt hd (by omega)) (by omega)
theorem xh_eq (hd : d < 1024) (p) (hi : i < 8) : K.xh d (p * 8 + i) = xs d i • K.y (xc d i) p := by
  simp only [xh, bp1, bp2, xs, xc, xi, X, show (p * 8 + i) / 8 = p by omega, show (p * 8 + i) % 8 = i by omega]
  split_ifs with h <;> rw [K.y_eq _ _ (by omega)]
  --> h : i < 4
  --> ⊢ (K.T (d / 4)) ((K.A (d % 2) ((p * 8 + i) % 4)) ((K.A (d / 2 % 2) p) K.v)) = csgn (d / 4) (i + 4 * (d % 2)) • (K.T (cadd (d / 4) (i + 4 * (d % 2)))) ((K.A (d / 2 % 2) p) K.v)
  · rw [show (p * 8 + i) % 4 = i by omega, K.T_core (by omega) h (by omega)]
  --> h : ¬i < 4
  --> ⊢ (K.T (d / 4)) ((K.A (d % 2) p) ((K.A (d / 2 % 2) ((p * 8 + i) % 4)) K.v)) = -csgn (d / 4) (i - 4 + 4 * (d / 2 % 2)) • (K.T (cadd (d / 4) (i - 4 + 4 * (d / 2 % 2)))) ((K.A (d % 2) p) K.v)
  · rw [show (p * 8 + i) % 4 = i - 4 by omega, AA, map_neg, K.T_core (by omega) (by omega) (by omega), neg_smul]
theorem xh_src (hd : d < 1024) {z} (hz : z ≠ 2) (hi : i < 16) : K.xh d (src z i) = zs d i • K.u (zu d i) := by
  rw [src, if_neg hz, K.xh_eq hd _ (by omega), K.y_core (K.xc_lt hd (by omega)) (by omega), smul_smul]; /-> ⊢ (xs d (i % 4) * ys (xc d (i % 4)) (i / 4)) • K.u (yu (xc d (i % 4)) (i / 4)) = zs d i • K.u (zu d i) -/ rfl
theorem sp0 : (spinCount 7 (4 + K.S) 0 : ℝ) = 4 + K.S := by simp [spinCount]
theorem sp1 : (spinCount 7 (4 + K.S) 1 : ℝ) = 3 - K.S := by have := K.hS; /-> this : K.S < 2 -/ interval_cases K.S <;> norm_num [spinCount]
theorem ind {s : ℕ} (h : s < 2) : (if s = 0 then 1 else 0 : ℝ) = 1 - s ∧ (if s = 1 then 1 else 0 : ℝ) = s := by interval_cases s <;> simp
theorem lab_u (C) : Lab (K.u C) (label K.S C 0 0) := K.T_lab K.gr _ _ _ le_rfl (by simp [sp0]) (by simp [sp1])
theorem lab_y (c p) : Lab (K.y c p) (label K.S (c / 2) 1 (c % 2)) := by
  refine K.T_lab (K.gr.an _ _) _ _ _ (by omega) ?_ ?_ <;> simp only [sp0, sp1, ind (Nat.mod_lt _ two_pos)]; push_cast; /-> ⊢ 4 + ↑K.S - (1 - ↑(c % 2)) = 4 + ↑K.S + ↑(c % 2) - 1 -/ ring
theorem lab_X (d p q) : Lab (K.X d p q) (label K.S (d / 4) 2 (d / 2 % 2 + d % 2)) := by
  refine K.T_lab ((K.gr.an _ _).an _ _) _ _ _ (by omega) ?_ ?_ <;> simp only [sp0, sp1, ind (Nat.mod_lt _ two_pos)] <;> push_cast <;> ring
theorem null_AX {t} (ht : t < 2) (hp : p < 164) (h : live K.S (d / 4) 3 (d / 2 % 2 + d % 2 + t) ≠ 1) (s) : Null (K.A t (4 + p) (K.xh d s)) := fun x => by
  --> ⊢ ⟪(K.A t (4 + p)) (K.xh d s), x⟫ = 0
  have : Null (K.T (d / 4) (K.A t (4 + p) (K.A (d % 2) (bp2 s) (K.A (d / 2 % 2) (bp1 s) K.v)))) := by
    refine (K.T_lab (((K.gr.an _ _).an _ _).an _ _) _ _ _ (by omega) ?_ ?_).dead h <;> simp only [sp0, sp1, ind (Nat.mod_lt _ two_pos), ind ht] <;> push_cast <;> ring
  have := this (cpar (d / 4) 8 • x)
  --> this : ⟪(K.T (d / 4)) …, cpar (d / 4) 8 • x⟫ = 0
  rwa [K.T_odd hp, real_inner_smul_left, inner_smul_right, ← mul_assoc, cpar_sq, one_mul] at this
theorem count_le {G} (h : psd 256 G) : ∑ s ∈ range 2, ∑ p ∈ range 164, QV 256 (fun C => K.y (C * 2 + s) (4 + p)) G
    ≤ QV 256 K.u fun C D => G C D * cpar C 8 * cpar D 8 * (7 - cpop D 0 - cpop D 1) := by
  refine le_trans (b := ∑ s ∈ range 2, QV 256 K.u fun C D => G C D * cpar C 8 * cpar D 8 * (spinCount 7 (4 + K.S) s - cpop D s)) ?_ ?_
  --> ⊢ … ≤ ∑ s ∈ range 2, QV 256 K.u fun C D => G C D * cpar C 8 * cpar D 8 * (↑(spinCount 7 (4 + K.S) s) - ↑(cpop D s))
  · sl s hs
    --> s : ℕ;  hs : s < 2
    --> ⊢ ∑ p ∈ range 164, QV 256 (fun C => K.y (C * 2 + s) (4 + p)) G ≤ QV 256 K.u fun C D => G C D * cpar C 8 * cpar D 8 * (↑(spinCount 7 (4 + K.S) s) - ↑(cpop D s))
    have e (x y) : ⟪x, (Nn s - ∑ p ∈ range 164, K.B s (4 + p) * K.A s (4 + p)) y⟫ = ⟪x, Nn s y⟫ - ∑ p ∈ range 164, ⟪K.A s (4 + p) x, K.A s (4 + p) y⟫ := by
      simp only [LinearMap.sub_apply, LinearMap.sum_apply, Module.End.mul_apply, inner_sub_right, inner_sum, Aj]
    have := schur _ (fun x y => by rw [real_inner_comm, e, e, ← Nn_symm]; simp only [real_inner_comm]) (fun x => (sub_nonneg.2 (K.num_le s 164 le_rfl x)).trans_eq (e x x).symm) h fun C => cpar C 8 • K.u C
    --> this : 0 ≤ BV 256 256 (fun C => cpar C 8 • K.u C) (fun i => (Nn s - ∑ p ∈ range 164, K.B s (4 + p) * K.A s (4 + p)) (cpar i 8 • K.u i)) G
    refine sub_nonneg.1 (this.trans_eq ?_)
    --> ⊢ BV 256 256 (fun C => cpar C 8 • K.u C) (fun i => (Nn s - ∑ p ∈ range 164, K.B s (4 + p) * K.A s (4 + p)) (cpar i 8 • K.u i)) G = (QV 256 K.u …) - ∑ p ∈ range 164, QV 256 (fun C => K.y (C * 2 + s) (4 + p)) G
    simp only [QV, BV, e, sum_comm (s := range 164) (t := range 256), ← sum_sub_distrib]; sc C hC; sc D hD
    --> C : ℕ;  hC : C < 256;  D : ℕ;  hD : D < 256
    --> ⊢ G C D * (⟪cpar C 8 • K.u C, (Nn s) (cpar D 8 • K.u D)⟫ - ∑ p ∈ range 164, ⟪(K.A s (4 + p)) (cpar C 8 • K.u C), (K.A s (4 + p)) (cpar D 8 • K.u D)⟫) = … * ⟪K.u C, K.u D⟫ - ∑ x ∈ range 164, G C D * ⟪K.y (C * 2 + s) (4 + x), K.y (D * 2 + s) (4 + x)⟫
    rw [mul_sub, mul_sum]; refine congrArg₂ _ ?_ ?_
    --> ⊢ G C D * ⟪cpar C 8 • K.u C, (Nn s) (cpar D 8 • K.u D)⟫ = G C D * cpar C 8 * cpar D 8 * (↑(spinCount 7 (4 + K.S) s) - ↑(cpop D s)) * ⟪K.u C, K.u D⟫
    · rw [map_smul, u, u, K.T_gd K.gr]; simp only [real_inner_smul_left, inner_smul_right]; /-> ⊢ G C D * (cpar D 8 * (… * (cpar C 8 * ⟪(K.T C) K.v, (K.T D) K.v⟫))) = G C D * cpar C 8 * cpar D 8 * (↑(spinCount 7 (4 + K.S) s) - ↑(cpop D s)) * ⟪(K.T C) K.v, (K.T D) K.v⟫ -/ ring
    --> ⊢ ∑ i ∈ range 164, G C D * ⟪(K.A s (4 + i)) (cpar C 8 • K.u C), (K.A s (4 + i)) (cpar D 8 • K.u D)⟫ = …
    · sc p hp; /-> p : ℕ;  hp : p < 164  ⊢ G C D * ⟪(K.A s (4 + p)) (cpar C 8 • K.u C), (K.A s (4 + p)) (cpar D 8 • K.u D)⟫ = G C D * ⟪K.y (C * 2 + s) (4 + p), K.y (D * 2 + s) (4 + p)⟫ -/ simp only [K.y_eq _ _ hs, K.T_odd hp, map_smul, u]
  --> ⊢ (∑ s ∈ range 2, QV 256 K.u fun C D => G C D * cpar C 8 * cpar D 8 * (↑(spinCount 7 (4 + K.S) s) - ↑(cpop D s))) ≤ …
  · rw [← QV_sum]; refine (QV_congr _ _ fun C _ D _ => ?_).le
    --> C : ℕ;  x✝¹ : C < 256;  D : ℕ;  x✝ : D < 256
    --> ⊢ ∑ k ∈ range 2, G C D * cpar C 8 * cpar D 8 * (↑(spinCount 7 (4 + K.S) k) - ↑(cpop D k)) = …
    simp only [sum_range_succ, sum_range_zero, sp0, sp1]; /-> ⊢ 0 + G C D * cpar C 8 * cpar D 8 * (4 + ↑K.S - ↑(cpop D 0)) + G C D * cpar C 8 * cpar D 8 * (3 - ↑K.S - ↑(cpop D 1)) = … -/ ring
theorem glue (Z : ℕ → ℕ → Fock) (l : ℕ → ℕ → Fock) : ∃ m, ∑ D ∈ range 256, PL K.S (l D) (fun p q => K.T D (Z p q)) ≤ PL K.S m Z := by
  have (x : ℕ) : ∃ m, ∀ w, ⟪m, w⟫ = ∑ D ∈ range 256, ⟪l D x, K.T D w⟫ := by
    choose z h using fun D => K.T_adj D (l D x)
    --> z : ℕ → Fock;  h : ∀ (D : ℕ) (x_1 : Fock), ⟪z D, x_1⟫ = ⟪l D x, (K.T D) x_1⟫
    exact ⟨∑ D ∈ range 256, z D, by simp [sum_inner, h]⟩
  choose m h using this
  --> m : ℕ → Fock;  h : ∀ (x : ℕ) (w : Fock), ⟪m x, w⟫ = ∑ D ∈ range 256, ⟪l D x, (K.T D) w⟫
  refine ⟨m, ?_⟩; simp only [PL, sum_sub_distrib, ← sum_div]; refine sub_le_sub (le_of_eq ?_) ?_
  --> ⊢ ∑ x ∈ range 256, ∑ x_1 ∈ range 1384, ⟪l x x_1, ZG K.S (fun p q => (K.T x) (Z p q)) x_1⟫ = ∑ x ∈ range 1384, ⟪m x, ZG K.S Z x⟫
  · rw [sum_comm]; sc x hx; rw [h]; sc D hD; unfold ZG; /-> x : ℕ;  hx : x < 1384;  D : ℕ;  hD : D < 256  ⊢ ⟪l D x, if x < 1344 then (fun p q => (K.T D) (Z p q)) (bp1 x) (bp2 x) else ∑ p ∈ range 168, ∑ q ∈ range 168, Gm p q K.S (x - 1344) • (fun p q => (K.T D) (Z p q)) p q⟫ = ⟪l D x, (K.T D) (if x < 1344 then Z (bp1 x) (bp2 x) else ∑ p ∈ range 168, ∑ q ∈ range 168, Gm p q K.S (x - 1344) • Z p q)⟫ -/ split_ifs <;> simp only [map_sum, map_smul]
  --> ⊢ QV 1384 m (KG K.S) / 2 ≤ (∑ i ∈ range 256, QV 1384 (l i) (KG K.S)) / 2
  have p := sum_nonneg fun D (_ : D ∈ range 256) => KG_pos K.H K.S fun x => l D x + -K.T D (m x)
  --> p : 0 ≤ ∑ i ∈ range 256, QV 1384 (fun x => l i x + -(K.T i) (m x)) (KG K.S)
  simp only [QV_plus _ _ _ (KG_symm K.S), sum_add_distrib, ← mul_sum] at p
  --> p : 0 ≤ ∑ x ∈ range 256, QV 1384 (l x) (KG K.S) + 2 * ∑ i ∈ range 256, BV 1384 1384 (l i) (fun i_1 => -(K.T i) (m i_1)) (KG K.S) + ∑ x ∈ range 256, QV 1384 (fun i => -(K.T x) (m i)) (KG K.S)
  have a : ∑ D ∈ range 256, BV 1384 1384 (l D) (fun x => -K.T D (m x)) (KG K.S) = -QV 1384 m (KG K.S) := by
    simp only [QV, BV, sum_comm (s := range 256) (t := range 1384), inner_neg_right, mul_neg, sum_neg_distrib, ← mul_sum, h]
  have b : ∑ D ∈ range 256, QV 1384 (fun x => -K.T D (m x)) (KG K.S) = QV 1384 m (KG K.S) := by
    simp only [QV, sum_comm (s := range 256) (t := range 1384), inner_neg_neg, ← mul_sum, T_iso]
  linarith
end Ctx
end QM
end
end

-- Module Cls
def Cls.Facts : Prop :=
  (∀ «k» : ℕ, «k» < (Numerics.«sz» (12 : ℕ)) → ((Numerics.psd (164 : ℕ) fun «P» «Q» : ℕ => (Numerics.«Ga» «k» «P» «Q»)) ∧ (((0 : ℝ) < (Numerics.«k_m» «k»)) ∧ (((6 : ℕ) ≤ (Numerics.«k_n» «k»)) ∧ (((Numerics.«t_n» (Numerics.«k_t» «k»)) ≤ (1344 : ℕ)) ∧ (∀ «b» : ℕ, «b» < (16 : … (the rest restates the numerics in Lean)
section
noncomputable section
namespace QM
set_option maxHeartbeats 60000
open Real Finset Numerics
open scoped RealInnerProductSpace
section
variable (n m : ℕ) (x y : ℕ → Fock) (f g : ℕ → ℕ → ℝ)
theorem BV_add : BV n m x y (fun i j => f i j + g i j) = BV n m x y f + BV n m x y g := by simp only [BV, add_mul, sum_add_distrib]
theorem BV_sub : BV n m x y (fun i j => f i j - g i j) = BV n m x y f - BV n m x y g := by simp only [BV, sub_mul, sum_sub_distrib]
theorem BV_cut {k} (h : k ≤ m) : BV n m x y (fun i j => if j < k then f i j else 0) = BV n k x y f := by
  simp only [BV, ite_mul, zero_mul, sum_cut h]
theorem BV_smul (a b : ℝ) : BV n m (fun i => a • x i) (fun i => b • y i) f = a * b * BV n m x y f := by
  simp only [BV, mul_sum, real_inner_smul_left, inner_smul_right]; sc i hi; sc j hj; /-> i : ℕ;  hi : i < n;  j : ℕ;  hj : j < m  ⊢ f i j * (b * (a * ⟪x i, y j⟫)) = a * b * (f i j * ⟪x i, y j⟫) -/ ring
theorem QV_BV : QV n x f = BV n n x x f := rfl
theorem QV_sums {ι} (I : Finset ι) (x : ι → ℕ → Fock) : QV n (fun p => ∑ i ∈ I, x i p) f = ∑ i ∈ I, ∑ j ∈ I, BV n n (x i) (x j) f := by
  simp only [QV, BV, sum_inner]; /-> ⊢ ∑ x_1 ∈ range n, ∑ x_2 ∈ range n, f x_1 x_2 * ∑ i ∈ I, ⟪x i x_1, ∑ i ∈ I, x i x_2⟫ = ∑ i ∈ I, ∑ j ∈ I, ∑ i_1 ∈ range n, ∑ j_1 ∈ range n, f i_1 j_1 * ⟪x i i_1, x j j_1⟫ -/ simp only [inner_sum, mul_sum, sum_comm (s := range n) (t := I)]
theorem src_lt (z : ℕ) {a} (h : a < 16) : src z a < 48 := by unfold src; /-> ⊢ (if z = 2 then 32 + a else a / 4 * 8 + a % 4) < 48 -/ split_ifs <;> omega
theorem BV_src (z) : BV n 1344 x y (fun a s => ∑ b ∈ range 16, if src z b = s then f a b else 0) = BV n 16 x (fun b => y (src z b)) f := by
  sc a ha; simp only [sum_mul, ite_mul, zero_mul]; rw [sum_comm]; sc b hb
  --> a : ℕ;  ha : a < n;  b : ℕ;  hb : b < 16
  --> ⊢ (∑ x_1 ∈ range 1344, if src z b = x_1 then f a b * ⟪x a, y x_1⟫ else 0) = f a b * ⟪x a, y (src z b)⟫
  rw [sum_ite_eq, if_pos (mem_range.2 ((src_lt z hb).trans (by omega)))]
end
theorem bp_eq (p : ℕ) {j} (h : j < 4) : bp1 (p * 8 + j) = p ∧ bp2 (p * 8 + j) = j ∧ bp1 (p * 8 + (4 + j)) = j ∧ bp2 (p * 8 + (4 + j)) = p := by
  unfold bp1 bp2; /-> ⊢ (if (p * 8 + j) % 8 < 4 then (p * 8 + j) / 8 else (p * 8 + j) % 4) = p ∧ (if (p * 8 + j) % 8 < 4 then (p * 8 + j) % 4 else (p * 8 + j) / 8) = j ∧ (if (p * 8 + (4 + j)) % 8 < 4 then (p * 8 + (4 + j)) / 8 else (p * 8 + (4 + j)) % 4) = j ∧ (if (p * 8 + (4 + j)) % 8 < 4 then (p * 8 + (4 + j)) % 4 else (p * 8 + (4 + j)) / 8) = p -/ split_ifs <;> omega
theorem sum_four (n : ℕ) {N} (h : N = 4 + n) (g : ℕ → ℝ) : ∑ s ∈ range N, (if 4 ≤ s then g s else 0) = ∑ s ∈ range n, g (4 + s) := by
  rw [sum_app 4 n h]; /-> ⊢ ((∑ i ∈ range 4, if 4 ≤ i then g i else 0) + ∑ j ∈ range n, if 4 ≤ 4 + j then g (4 + j) else 0) = ∑ s ∈ range n, g (4 + s) -/ simp [sum_range_succ]
theorem sum_hi (g : ℕ → ℝ) : ∑ s ∈ range 1344, (if 4 ≤ s / 8 ∧ 4 ≤ s % 8 then g s else 0) = ∑ Q ∈ range 164, ∑ i ∈ range 4, g ((4 + Q) * 8 + (4 + i)) := by
  rw [sum_prod 168 8 rfl, ← sum_four 164 (N := 168) rfl fun Q => ∑ i ∈ range 4, g (Q * 8 + (4 + i))]; sc Q hQ
  --> Q : ℕ;  hQ : Q < 168
  --> ⊢ (∑ j ∈ range 8, if 4 ≤ (Q * 8 + j) / 8 ∧ 4 ≤ (Q * 8 + j) % 8 then g (Q * 8 + j) else 0) = if 4 ≤ Q then ∑ i ∈ range 4, g (Q * 8 + (4 + i)) else 0
  rw [← sum_four 4 (N := 8) rfl fun i => g (Q * 8 + i), ite_sum_zero]; sc i hi; /-> i : ℕ;  hi : i < 8  ⊢ (if 4 ≤ (Q * 8 + i) / 8 ∧ 4 ≤ (Q * 8 + i) % 8 then g (Q * 8 + i) else 0) = if 4 ≤ Q then if 4 ≤ i then g (Q * 8 + i) else 0 else 0 -/ split_ifs <;> first | rfl | omega
theorem sum_bp (f : ℕ → ℕ → ℝ) : ∑ p ∈ range 168, ∑ q ∈ range 168, f p q
    = ∑ s ∈ range 1344, (if s % 8 < 4 ∨ 4 ≤ s / 8 then f (bp1 s) (bp2 s) else 0) + ∑ p ∈ range 164, ∑ q ∈ range 164, f (4 + p) (4 + q) := by
  have e (s : ℕ) (r : ℝ) : (if s % 8 < 4 ∨ 4 ≤ s / 8 then r else 0) = (if s % 8 < 4 then r else 0) + if 4 ≤ s / 8 ∧ 4 ≤ s % 8 then r else 0 := by
    split_ifs <;> first | omega | simp
  rw [sum_congr rfl fun p _ => sum_app 4 164 (N := 168) rfl (f p)]; simp only [e, sum_add_distrib, sum_hi]
  --> ⊢ ∑ x ∈ range 168, ∑ i ∈ range 4, f x i + ∑ x ∈ range 168, ∑ j ∈ range 164, f x (4 + j) = (∑ x ∈ range 1344, if x % 8 < 4 then f (bp1 x) (bp2 x) else 0) + ∑ Q ∈ range 164, ∑ i ∈ range 4, f (bp1 ((4 + Q) * 8 + (4 + i))) (bp2 ((4 + Q) * 8 + (4 + i))) + …
  rw [add_assoc]; refine congrArg₂ _ ?_ ?_
  --> ⊢ ∑ x ∈ range 168, ∑ i ∈ range 4, f x i = ∑ x ∈ range 1344, if x % 8 < 4 then f (bp1 x) (bp2 x) else 0
  · rw [sum_prod 168 8 (N := 1344) rfl]; sc p hp; rw [← sum_cut (show 4 ≤ 8 by omega)]; sc j hj
    --> p : ℕ;  hp : p < 168;  j : ℕ;  hj : j < 8
    --> ⊢ (if j < 4 then f p j else 0) = if (p * 8 + j) % 8 < 4 then f (bp1 (p * 8 + j)) (bp2 (p * 8 + j)) else 0
    split_ifs with h <;> first | omega | simp only [bp_eq _ h] | rfl
  --> ⊢ ∑ x ∈ range 168, ∑ j ∈ range 164, f x (4 + j) = ∑ Q ∈ range 164, ∑ i ∈ range 4, f (bp1 ((4 + Q) * 8 + (4 + i))) (bp2 ((4 + Q) * 8 + (4 + i))) + ∑ p ∈ range 164, ∑ q ∈ range 164, f (4 + p) (4 + q)
  · rw [sum_app 4 164 (N := 168) rfl, sum_comm]; refine congrArg₂ _ ?_ rfl; sc Q hQ; sc i hi; /-> Q : ℕ;  hQ : Q < 164;  i : ℕ;  hi : i < 4  ⊢ f i (4 + Q) = f (bp1 ((4 + Q) * 8 + (4 + i))) (bp2 ((4 + Q) * 8 + (4 + i))) -/ simp only [bp_eq _ hi]
def ell (t : ℕ) (x : ℕ → Fock) (i : ℕ) : Fock :=
  ∑ a ∈ range 16, Ld (t_z t) a i • x (src (t_z t) a) + ∑ s ∈ range (t_n t), (if i < t_n t then Lv t i s else 0) • x s
theorem PL_eq {t} (h : t_n t ≤ 1344) (Z : ℕ → ℕ → Fock) (x : ℕ → Fock) (hx : ∀ s, Z (bp1 s) (bp2 s) = x s) :
    PL (zS (t_z t)) (ell t x) Z = QV (t_n t) x (Wv t) + BV 16 1344 (fun a => x (src (t_z t) a)) x (fun a s => Wz s t a)
      + ∑ a ∈ range 16, ∑ p ∈ range 164, ∑ q ∈ range 164, Fm (t_z t) a (4 + p) (4 + q) * ⟪x (src (t_z t) a), Z (4 + p) (4 + q)⟫ := by
  have h' : t_n t ≤ 1384 := by omega
  have sy (i j) : Lv t i j = Lv t j i := by rw [Lv, Lv, tri_symm]
  have l1 : ∑ i ∈ range 1344, ⟪ell t x i, ZG (zS (t_z t)) Z i⟫ = BV 16 1344 (fun a => x (src (t_z t) a)) x (Ld (t_z t)) + QV (t_n t) x (Lv t) := by
    rw [QV_BV, ← BV_cut _ _ _ _ _ h, BV, BV, sum_comm, sum_comm (t := range 1344), ← sum_add_distrib]; sc i hi
    --> i : ℕ;  hi : i < 1344
    --> ⊢ ⟪ell t x i, ZG (zS (t_z t)) Z i⟫ = ∑ x_1 ∈ range 16, Ld (t_z t) x_1 i * ⟪x (src (t_z t) x_1), x i⟫ + ∑ x_1 ∈ range (t_n t), (if i < t_n t then Lv t x_1 i else 0) * ⟪x x_1, x i⟫
    simp only [ZG, if_pos hi, hx, ell, inner_add_left, sum_inner, real_inner_smul_left, sy i]
  have l2 : ∑ i ∈ range 40, ⟪ell t x (1344 + i), ZG (zS (t_z t)) Z (1344 + i)⟫
      = ∑ a ∈ range 16, ∑ p ∈ range 168, ∑ q ∈ range 168, Fm (t_z t) a p q * ⟪x (src (t_z t) a), Z p q⟫ := by
    simp only [Fm, sum_mul, sum_comm (s := range 168) (t := range 40)]; rw [sum_comm]; sc e he
    --> e : ℕ;  he : e < 40
    --> ⊢ ⟪ell t x (1344 + e), ZG (zS (t_z t)) Z (1344 + e)⟫ = ∑ x_1 ∈ range 16, ∑ x_2 ∈ range 168, ∑ x_3 ∈ range 168, Ld (t_z t) x_1 (1344 + e) * Gm x_2 x_3 (zS (t_z t)) e * ⟪x (src (t_z t) x_1), Z x_2 x_3⟫
    simp only [ell, ZG, if_neg (show ¬1344 + e < t_n t by omega), if_neg (show ¬1344 + e < 1344 by omega), zero_smul, sum_const_zero, add_zero, Nat.add_sub_cancel_left, sum_inner, real_inner_smul_left]
    --> ⊢ ∑ x_1 ∈ range 16, Ld (t_z t) x_1 (1344 + e) * ⟪x (src (t_z t) x_1), ∑ x ∈ range 168, ∑ x_2 ∈ range 168, Gm x x_2 (zS (t_z t)) e • Z x x_2⟫ = …
    simp only [inner_sum, inner_smul_right, mul_sum, mul_assoc]
  have q1 : QV 1384 (fun i => ∑ a ∈ range 16, Ld (t_z t) a i • x (src (t_z t) a)) (KG (zS (t_z t)))
      = 2 * BV 16 16 (fun a => x (src (t_z t) a)) (fun a => x (src (t_z t) a)) fun a b => LKL (t_z t) a b / 2 := by
    rw [QV_BV, BV_comp, ← QV_BV, ← QV_BV, ← QV_mul]; refine QV_congr _ _ fun a _ b _ => ?_; simp only [LKL, KL]; /-> a : ℕ;  x✝¹ : a < 16;  b : ℕ;  x✝ : b < 16  ⊢ ∑ a_1 ∈ range 1384, Ld (t_z t) a a_1 * ∑ b_1 ∈ range 1384, KG (zS (t_z t)) a_1 b_1 * Ld (t_z t) b b_1 = 2 * ((∑ a_1 ∈ range 1384, Ld (t_z t) a a_1 * ∑ b_1 ∈ range 1384, KG (zS (t_z t)) a_1 b_1 * Ld (t_z t) b b_1) / 2) -/ ring
  have q2 : BV 1384 1384 (fun i => ∑ a ∈ range 16, Ld (t_z t) a i • x (src (t_z t) a)) (fun i => ∑ s ∈ range (t_n t), (if i < t_n t then Lv t i s else 0) • x s) (KG (zS (t_z t)))
      = BV 16 (t_n t) (fun a => x (src (t_z t) a)) x fun a s => ∑ i ∈ range (t_n t), Lv t i s * KL i (t_z t) a := by
    rw [BV_comp]; sc a ha; sc s hs; refine congrArg₂ _ ?_ rfl
    --> a : ℕ;  ha : a < 16;  s : ℕ;  hs : s < t_n t
    --> ⊢ (fun i j => ∑ a ∈ range 1384, Ld (t_z t) i a * ∑ b ∈ range 1384, KG (zS (t_z t)) a b * if b < t_n t then Lv t b j else 0) a s = (fun a s => …) a s
    simp only [mul_ite, mul_zero, sum_cut h', KL, mul_sum]; rw [sum_comm]; sc i hi; sc j hj; rw [KG_symm]; /-> i : ℕ;  hi : i < t_n t;  j : ℕ;  hj : j < 1384  ⊢ Ld (t_z t) a j * (KG (zS (t_z t)) i j * Lv t i s) = Lv t i s * (KG (zS (t_z t)) i j * Ld (t_z t) a j) -/ ring
  have q3 : QV 1384 (fun i => ∑ s ∈ range (t_n t), (if i < t_n t then Lv t i s else 0) • x s) (KG (zS (t_z t))) = 2 * (QV (t_n t) x (Lv t) - QV (t_n t) x (Wv t)) := by
    rw [QV_BV, BV_comp, ← QV_BV, ← QV_sub, ← QV_mul]; refine QV_congr _ _ fun a ha b hb => ?_
    --> a : ℕ;  ha : a < t_n t;  b : ℕ;  hb : b < t_n t
    --> ⊢ (∑ a_1 ∈ range 1384, (if a_1 < t_n t then Lv t a_1 a else 0) * ∑ b_1 ∈ range 1384, KG (zS (t_z t)) a_1 b_1 * if b_1 < t_n t then Lv t b_1 b else 0) = 2 * (Lv t a b - Wv t a b)
    have k {b} (hb : b < t_n t) (a) : ∑ i ∈ range (t_n t), Lv t i a * KLv b t i = ∑ i ∈ range (t_n t), Lv t i a * ∑ j ∈ range (t_n t), KG (zS (t_z t)) i j * Lv t j b := by
      sc i hi; /-> i : ℕ;  hi : i < t_n t  ⊢ Lv t i a * KLv b t i = Lv t i a * ∑ j ∈ range (t_n t), KG (zS (t_z t)) i j * Lv t j b -/ rw [KLv, if_pos ⟨hb, hi⟩]
    simp only [mul_ite, mul_zero, ite_mul, zero_mul, sum_cut h', Wv]; split_ifs with l
    --> l : a ≤ b
    --> ⊢ ∑ i ∈ range (t_n t), Lv t i a * ∑ i_1 ∈ range (t_n t), KG (zS (t_z t)) i i_1 * Lv t i_1 b = 2 * (Lv t a b - Wvt b t a)
    · rw [Wvt, if_pos ⟨hb, l⟩, k hb]; /-> ⊢ … = 2 * (Lv t a b - (Lv t a b - (∑ i ∈ range (t_n t), Lv t i a * ∑ j ∈ range (t_n t), KG (zS (t_z t)) i j * Lv t j b) / 2)) -/ ring
    --> l : ¬a ≤ b
    --> ⊢ ∑ i ∈ range (t_n t), Lv t i a * ∑ i_1 ∈ range (t_n t), KG (zS (t_z t)) i i_1 * Lv t i_1 b = 2 * (Lv t a b - Wvt a t b)
    · rw [Wvt, if_pos ⟨ha, by omega⟩, k ha, sy b a, sub_sub_cancel, mul_div_cancel₀ _ two_ne_zero]
      --> ⊢ … = ∑ i ∈ range (t_n t), Lv t i b * ∑ j ∈ range (t_n t), KG (zS (t_z t)) i j * Lv t j a
      simp only [mul_sum]; rw [sum_comm]; sc i hi; sc j hj; rw [KG_symm]; /-> i : ℕ;  hi : i < t_n t;  j : ℕ;  hj : j < t_n t  ⊢ Lv t j a * (KG (zS (t_z t)) i j * Lv t i b) = Lv t i b * (KG (zS (t_z t)) i j * Lv t j a) -/ ring
  rw [PL, sum_app 1344 40 rfl, l1, l2]; unfold ell; rw [QV_plus _ _ _ (KG_symm _), q1, q2, q3]
  simp only [Wz, BV_sub, BV_add, BV_src, BV_cut _ _ _ _ _ h, sum_bp, sum_add_distrib]
  simp only [BV, ite_mul, zero_mul, hx]; ring
theorem Ga_symm (k p q : ℕ) : Ga k p q = Ga k q p := by rw [Ga, Ga, tri_symm]
theorem GF_eq (k b Q P : ℕ) : GF k b Q P = GFd k b Q P := memo fun h => if_pos h
theorem FGF_eq (k a b : ℕ) (x y : ℕ → Fock) : BV 164 164 (fun P => ∑ Q ∈ range 164, Fv (k_z k) a Q P • x Q) (fun P => ∑ Q ∈ range 164, Fv (k_z k) b Q P • y Q) (Ga k)
    = BV 164 164 x y (FGF k a b) := by
  rw [BV_comp]; unfold FGF; /-> ⊢ (BV 164 164 x y fun i j => ∑ a_1 ∈ range 164, Fv (k_z k) a i a_1 * ∑ b_1 ∈ range 164, Ga k a_1 b_1 * Fv (k_z k) b j b_1) = BV 164 164 x y fun Q R => ∑ P ∈ range 164, Fv (k_z k) a Q P * GF k b R P -/ simp only [GF_eq, GFd]
theorem FGF_pos {k} (h : psd 164 (Ga k)) (a) (x : ℕ → Fock) : 0 ≤ QV 164 x (FGF k a a) := by
  rw [QV_BV, ← FGF_eq]; /-> ⊢ 0 ≤ BV 164 164 (fun P => ∑ Q ∈ range 164, Fv (k_z k) a Q P • x Q) (fun P => ∑ Q ∈ range 164, Fv (k_z k) a Q P • x Q) (Ga k) -/ exact QV_nonneg _ _ h
theorem FGF_cs {k} (h : psd 164 (Ga k)) (a b) (x y : ℕ → Fock) {r s : ℝ} (hr : 0 < r) (hs : 0 < s) :
    -2 * BV 164 164 x y (FGF k a b) ≤ r / s * QV 164 y (FGF k b b) + s / r * QV 164 x (FGF k a a) := by
  simp only [QV_BV, ← FGF_eq]
  --> ⊢ -2 * BV 164 164 (fun P => ∑ Q ∈ range 164, Fv (k_z k) a Q P • x Q) (fun P => ∑ Q ∈ range 164, Fv (k_z k) b Q P • y Q) (Ga k) ≤ r / s * BV 164 164 (fun P => ∑ Q ∈ range 164, Fv (k_z k) b Q P • y Q) (fun P => ∑ Q ∈ range 164, Fv (k_z k) b Q P • y Q) (Ga k) + s / r * BV 164 164 (fun P => ∑ Q ∈ range 164, Fv (k_z k) a Q P • x Q) (fun P => ∑ Q ∈ range 164, Fv (k_z k) a Q P • x Q) (Ga k)
  generalize (fun P => ∑ Q ∈ range 164, Fv (k_z k) a Q P • x Q) = X, (fun P => ∑ Q ∈ range 164, Fv (k_z k) b Q P • y Q) = Y
  --> X Y : ℕ → Fock
  --> ⊢ -2 * BV 164 164 X Y (Ga k) ≤ r / s * BV 164 164 Y Y (Ga k) + s / r * BV 164 164 X X (Ga k)
  have := QV_nonneg 164 (fun i => s • X i + r • Y i) h
  --> this : 0 ≤ QV 164 (fun i => s • X i + r • Y i) (Ga k)
  rw [QV_plus _ _ _ (Ga_symm k)] at this; simp only [QV_BV, BV_smul] at this
  --> this : 0 ≤ s * s * BV 164 164 X X (Ga k) + 2 * (s * r * BV 164 164 X Y (Ga k)) + r * r * BV 164 164 Y Y (Ga k)
  field_simp; /-> ⊢ -(2 * BV 164 164 X Y (Ga k) * r * s) ≤ r ^ 2 * BV 164 164 Y Y (Ga k) + s ^ 2 * BV 164 164 X X (Ga k) -/ linarith
theorem Rk_eq (k Q R : ℕ) : Rk k Q R = ∑ l ∈ range (sz 12), ∑ b ∈ range 16, k_k k l b * FGF l b b Q R := by
  have r (l b Q R) : Rb l b Q R = FGF l b b Q R := memo fun h => if_pos h
  have z (a b : ℝ) : (if a = 0 then 0 else a * b) = a * b := memo fun h => by simp [h]
  unfold Rk; split_ifs with h <;> rw [Rkt, if_pos (by omega)] <;> simp only [r, z]
  --> h : ¬R ≤ Q  ⊢ ∑ x ∈ range (sz 12), ∑ x_1 ∈ range 16, k_k k x x_1 * FGF x x_1 x_1 R Q = …
  sc l hl; sc b hb; refine congrArg _ ?_; simp only [FGF, GF_eq, GFd, mul_sum]; rw [sum_comm]; sc i hi; sc j hj; rw [Ga_symm]; /-> l : ℕ;  hl : l < sz 12;  b : ℕ;  hb : b < 16;  i : ℕ;  hi : i < 164;  j : ℕ;  hj : j < 164  ⊢ Fv (k_z l) b R j * (Ga l i j * Fv (k_z l) b Q i) = Fv (k_z l) b Q i * (Ga l i j * Fv (k_z l) b R j) -/ ring
namespace Ctx
variable (K : Ctx) {C c d t a b : ℕ}
structure Ok (S C : ℕ) : Prop where
  ga : psd 164 (Ga (kof S C))
  mu : 0 < k_m (kof S C)
  n : 6 ≤ k_n (kof S C)
  t : t_n (k_t (kof S C)) ≤ 1344
  w : ∀ b < 16, 0 < k_w (kof S C) b
  g : cls S C < sz 11
  k : kof S C < sz 12
  z : zS (k_z (kof S C)) = S
  p : k_z (kof S C) ≠ 2 ∨ 5 ≤ cpop C 0 + cpop C 1
theorem ok (G : Cls.Facts) (h : C < 256) : Ok K.S C := by
  obtain ⟨a, b, c, d⟩ := G.2.2.1 _ K.hS C h
  --> a : cls K.S C < sz 11;  b : kof K.S C < sz 12;  c : zS (k_z (kof K.S C)) = K.S
  --> d : k_z (kof K.S C) ≠ 2 ∨ 5 ≤ cpop C 0 + cpop C 1
  obtain ⟨e, f, g, h, i⟩ := G.1 _ b
  --> e : psd 164 fun P Q => Ga (kof K.S C) P Q;  f : 0 < k_m (kof K.S C);  g : 6 ≤ k_n (kof K.S C)
  --> h : t_n (k_t (kof K.S C)) ≤ 1344;  i : ∀ b < 16, 0 < k_w (kof K.S C) b
  exact ⟨e, f, g, h, i, a, b, c, d⟩
def zd (d : ℕ) := k_z (kof K.S (d / 4))
def w (d a : ℕ) := K.xh d (src (K.zd d) a)
def Rf (l b c : ℕ) := QV 164 (fun R => K.y c (4 + R)) (FGF l b b)
def Ow (d a t b : ℕ) := omg K.S d a t b * K.Rf (kof K.S (d / 4)) b (zu d a * 2 + t)
def J (d a P p : ℕ) := ∑ Q ∈ range 164, Fv (K.zd d) a Q P * ⟪K.w d a, K.X d p (4 + Q)⟫
theorem dct (c : ℕ) (h : t < 2) : (c * 2 + t) / 4 = c / 2 ∧ (c * 2 + t) / 2 = c ∧ (c * 2 + t) % 2 = t := by omega
theorem ex_le (G : Cls.Facts) (hc : c < 512) {s} (ht : t < 2) (hs : s < 2) (ha : a < 16) (hb : b < 16) :
    -2 * BV 164 164 (fun Q => K.A t (4 + Q) (K.w (c * 2 + s) b)) (fun R => K.A s (4 + R) (K.w (c * 2 + t) a)) (FGF (kof K.S (c / 2)) a b)
      ≤ K.Ow (c * 2 + t) a s b + K.Ow (c * 2 + s) b t a := by
  have o := K.ok G (show c / 2 < 256 by omega)
  --> o : Ok K.S (c / 2)
  simp only [Ow, omg, dct c ht, dct c hs, add_right_comm (c % 2) s t]
  by_cases e : t = s ∧ a = b
  --> e : t = s ∧ a = b  ⊢ (long)
  · obtain ⟨rfl, rfl⟩ := e; rw [if_neg (by simp), ← QV_BV]; /-> hs : t < 2;  hb : a < 16  ⊢ -2 * QV 164 (fun Q => (K.A t (4 + Q)) (K.w (c * 2 + t) a)) (FGF (kof K.S (c / 2)) a a) ≤ 0 * K.Rf (kof K.S (c / 2)) a (zu (c * 2 + t) a * 2 + t) + 0 * K.Rf (kof K.S (c / 2)) a (zu (c * 2 + t) a * 2 + t) -/ linarith [FGF_pos o.ga a fun Q => K.A t (4 + Q) (K.w (c * 2 + t) a)]
  --> e : ¬(t = s ∧ a = b)  ⊢ (long)
  by_cases l : live K.S (c / 2) 3 (c % 2 + t + s) = 1; swap
  --> l : ¬live K.S (c / 2) 3 (c % 2 + t + s) = 1  ⊢ (long)
  · unfold w; rw [BV, sum_eq_zero fun Q _ => sum_eq_zero fun R hR => mul_eq_zero_of_right _ ((K.null_AX (d := c * 2 + t) hs (mem_range.1 hR) (by simpa only [dct c ht] using l) _).r _)]; simp [l]
  --> l : live K.S (c / 2) 3 (c % 2 + t + s) = 1  ⊢ (long)
  have z : k_z (kof K.S (c / 2)) ≠ 2 := o.p.resolve_right (by rw [live, ite_one] at l; /-> l : cpop (c / 2) 0 + 3 ≤ 4 + K.S + (c % 2 + t + s) ∧ cpop (c / 2) 1 + (c % 2 + t + s) + K.S ≤ 3  ⊢ ¬5 ≤ cpop (c / 2) 0 + cpop (c / 2) 1 -/ omega)
  have k {t a} (ht : t < 2) (ha : a < 16) : K.w (c * 2 + t) a = zs (c * 2 + t) a • K.u (zu (c * 2 + t) a) := K.xh_src (by omega) (by rwa [zd, (dct c ht).1]) ha
  have r {t s a} (ht : t < 2) (hs : s < 2) (ha : a < 16) (z : zs (c * 2 + t) a ≠ 0) (l b) :
      K.Rf l b (zu (c * 2 + t) a * 2 + s) = QV 164 (fun R => K.A s (4 + R) (K.w (c * 2 + t) a)) (FGF l b b) := by
    rw [Rf, QV, QV]; sc Q hQ; sc R hR; refine congrArg _ ?_
    --> Q : ℕ;  hQ : Q < 164;  R : ℕ;  hR : R < 164
    --> ⊢ ⟪K.y (zu (c * 2 + t) a * 2 + s) (4 + Q), K.y (zu (c * 2 + t) a * 2 + s) (4 + R)⟫ = ⟪(K.A s (4 + Q)) (K.w (c * 2 + t) a), (K.A s (4 + R)) (K.w (c * 2 + t) a)⟫
    simp only [K.y_eq _ _ hs, K.T_odd hQ, K.T_odd hR, k ht ha, map_smul, real_inner_smul_left, inner_smul_right, ← mul_assoc, cpar_sq, u,
      (K.F.2.2.1 _ (by omega) a ha).resolve_left z]
  by_cases z1 : zs (c * 2 + t) a = 0; /-> z1 : zs (c * 2 + t) a = 0  ⊢ (long) -/ simp [z1, k ht ha, BV]
  --> z1 : ¬zs (c * 2 + t) a = 0  ⊢ (long)
  by_cases z2 : zs (c * 2 + s) b = 0; /-> z2 : zs (c * 2 + s) b = 0  ⊢ (long) -/ simp [z2, k hs hb, BV]
  --> z2 : ¬zs (c * 2 + s) b = 0  ⊢ (long)
  rw [if_pos ⟨by omega, l, z1, z2⟩, if_pos ⟨by omega, l, z2, z1⟩, r ht hs ha z1, r hs ht hb z2]
  --> ⊢ … ≤ k_w (kof K.S (c / 2)) a / k_w (kof K.S (c / 2)) b * QV 164 (fun R => (K.A s (4 + R)) (K.w (c * 2 + t) a)) (FGF (kof K.S (c / 2)) b b) + k_w (kof K.S (c / 2)) b / k_w (kof K.S (c / 2)) a * QV 164 (fun R => (K.A t (4 + R)) (K.w (c * 2 + s) b)) (FGF (kof K.S (c / 2)) a a)
  exact FGF_cs o.ga _ _ _ _ (o.w a ha) (o.w b hb)
def xi' (k t a : ℕ) (w : Fock) (P : ℕ) := ∑ Q ∈ range 164, Fv (k_z k) a Q P • K.B t (4 + Q) w
theorem exch (k t s a b : ℕ) (w x : Fock) : BV 164 164 (K.xi' k t a w) (K.xi' k s b x) (Ga k)
    = (if t = s then Fed k a b * ⟪w, x⟫ else 0) - BV 164 164 (fun Q => K.A t (4 + Q) x) (fun R => K.A s (4 + R) w) (FGF k a b) := by
  unfold xi'; rw [FGF_eq, eq_sub_iff_add_eq, BV, BV, ← sum_add_distrib, Fed, sum_mul, ite_sum_zero]; sc Q hQ
  --> Q : ℕ;  hQ : Q < 164
  --> ⊢ ∑ j ∈ range 164, FGF k a b Q j * ⟪(K.B t (4 + Q)) w, (K.B s (4 + j)) x⟫ + ∑ j ∈ range 164, FGF k a b Q j * ⟪(K.A t (4 + Q)) x, (K.A s (4 + j)) w⟫ = if t = s then FGF k a b Q Q * ⟪w, x⟫ else 0
  rw [← sum_add_distrib, sum_congr rfl (g := fun R => if Q = R then if t = s then FGF k a b Q R * ⟪w, x⟫ else 0 else 0) fun R hR => ?_, sum_ite_eq, if_pos (mem_range.2 hQ)]
  --> R : ℕ;  hR : R ∈ range 164
  --> ⊢ FGF k a b Q R * ⟪(K.B t (4 + Q)) w, (K.B s (4 + R)) x⟫ + FGF k a b Q R * ⟪(K.A t (4 + Q)) x, (K.A s (4 + R)) w⟫ = if Q = R then if t = s then FGF k a b Q R * ⟪w, x⟫ else 0 else 0
  rw [mem_range] at hR; rw [Bj, K.AB (by omega) (by omega), inner_sub_right, ← Aj, real_inner_comm (K.A t _ x)]
  --> hR : R < 164
  --> ⊢ FGF k a b Q R * (⟪w, if t = s ∧ 4 + Q = 4 + R then x else 0⟫ - …) + FGF k a b Q R * ⟪(K.A t (4 + Q)) x, (K.A s (4 + R)) w⟫ = …
  by_cases h : Q = R <;> by_cases g : t = s <;> simp [h, g]; /-> h : Q = R;  g : t = s  ⊢ FGF k a b R R * (⟪w, x⟫ - ⟪(K.A s (4 + R)) x, (K.A s (4 + R)) w⟫) + FGF k a b R R * ⟪(K.A s (4 + R)) x, (K.A s (4 + R)) w⟫ = FGF k a b R R * ⟪w, x⟫ -/ ring
def OW (d : ℕ) := ∑ a ∈ range 16, ∑ s ∈ range 2, ∑ b ∈ range 16, K.Ow d a s b
def zeta (c P : ℕ) := ∑ i ∈ range 2 ×ˢ range 16, K.xi' (kof K.S (c / 2)) i.1 i.2 (K.w (c * 2 + i.1) i.2) P
theorem zeta_le (G : Cls.Facts) (hc : c < 512) : QV 164 (K.zeta c) (Ga (kof K.S (c / 2)))
    ≤ ∑ t ∈ range 2, QV 16 (K.w (c * 2 + t)) (Fed (kof K.S (c / 2))) + ∑ t ∈ range 2, K.OW (c * 2 + t) := by
  unfold zeta; rw [QV_sums]; simp only [exch, sum_sub_distrib]
  --> ⊢ (∑ x ∈ range 2 ×ˢ range 16, ∑ x_1 ∈ range 2 ×ˢ range 16, if x.1 = x_1.1 then Fed (kof K.S (c / 2)) x.2 x_1.2 * ⟪K.w (c * 2 + x.1) x.2, K.w (c * 2 + x_1.1) x_1.2⟫ else 0) - ∑ x ∈ range 2 ×ˢ range 16, ∑ x_1 ∈ range 2 ×ˢ range 16, BV 164 164 (fun Q => (K.A x.1 (4 + Q)) (K.w (c * 2 + x_1.1) x_1.2)) (fun R => (K.A x_1.1 (4 + R)) (K.w (c * 2 + x.1) x.2)) (FGF (kof K.S (c / 2)) x.2 x_1.2) ≤ …
  rw [sub_eq_add_neg]; refine add_le_add (le_of_eq ?_) ?_
  --> ⊢ (∑ x ∈ range 2 ×ˢ range 16, ∑ x_1 ∈ range 2 ×ˢ range 16, if x.1 = x_1.1 then Fed (kof K.S (c / 2)) x.2 x_1.2 * ⟪K.w (c * 2 + x.1) x.2, K.w (c * 2 + x_1.1) x_1.2⟫ else 0) = ∑ t ∈ range 2, QV 16 (K.w (c * 2 + t)) (Fed (kof K.S (c / 2)))
  · simp only [sum_product]; sc t ht; sc a ha; rw [sum_comm]; sc b hb; /-> t : ℕ;  ht : t < 2;  a : ℕ;  ha : a < 16;  b : ℕ;  hb : b < 16  ⊢ (∑ x ∈ range 2, if t = x then Fed (kof K.S (c / 2)) a b * ⟪K.w (c * 2 + t) a, K.w (c * 2 + x) b⟫ else 0) = Fed (kof K.S (c / 2)) a b * ⟪K.w (c * 2 + t) a, K.w (c * 2 + t) b⟫ -/ rw [sum_ite_eq, if_pos (mem_range.2 ht)]
  --> ⊢ -… ≤ ∑ t ∈ range 2, K.OW (c * 2 + t)
  have m {i} (h : i ∈ range 2 ×ˢ range 16) : i.1 < 2 ∧ i.2 < 16 := by simpa only [mem_product, mem_range] using h
  have := sum_le_sum fun i hi => sum_le_sum fun j hj => K.ex_le G hc (@m i hi).1 (@m j hj).1 (m hi).2 (m hj).2
  --> this : ∑ i ∈ range 2 ×ˢ range 16, ∑ i_1 ∈ range 2 ×ˢ range 16, -2 * BV 164 164 (fun Q => (K.A i.1 (4 + Q)) (K.w (c * 2 + i_1.1) i_1.2)) (fun R => (K.A i_1.1 (4 + R)) (K.w (c * 2 + i.1) i.2)) (FGF (kof K.S (c / 2)) i.2 i_1.2) ≤ ∑ i ∈ range 2 ×ˢ range 16, ∑ i_1 ∈ range 2 ×ˢ range 16, (K.Ow (c * 2 + i.1) i.2 i_1.1 i_1.2 + K.Ow (c * 2 + i_1.1) i_1.2 i.1 i.2)
  simp only [sum_add_distrib, ← mul_sum] at this
  --> this : -2 * ∑ i ∈ range 2 ×ˢ range 16, ∑ i_1 ∈ range 2 ×ˢ range 16, … ≤ ∑ x ∈ range 2 ×ˢ range 16, ∑ x_1 ∈ range 2 ×ˢ range 16, K.Ow (c * 2 + x.1) x.2 x_1.1 x_1.2 + ∑ x ∈ range 2 ×ˢ range 16, ∑ x_1 ∈ range 2 ×ˢ range 16, K.Ow (c * 2 + x_1.1) x_1.2 x.1 x.2
  rw [sum_comm (f := fun i j : ℕ × ℕ => K.Ow (c * 2 + j.1) j.2 i.1 i.2)] at this
  --> this : … ≤ … + ∑ y ∈ range 2 ×ˢ range 16, ∑ x ∈ range 2 ×ˢ range 16, K.Ow (c * 2 + y.1) y.2 x.1 x.2
  simp only [OW, sum_product] at this ⊢; linarith
theorem zeta_y (c P p : ℕ) : ⟪cpar (c / 2) 8 • K.zeta c P, K.y c p⟫ = ∑ t ∈ range 2, ∑ a ∈ range 16, K.J (c * 2 + t) a P p := by
  simp only [zeta, xi', sum_product, real_inner_smul_left, sum_inner, mul_sum, J]; sc t ht; sc a ha; sc Q hQ
  --> t : ℕ;  ht : t < 2;  a : ℕ;  ha : a < 16;  Q : ℕ;  hQ : Q < 164
  --> ⊢ cpar (c / 2) 8 * (Fv (k_z (kof K.S (c / 2))) a Q P * ⟪(K.B t (4 + Q)) (K.w (c * 2 + t) a), K.y c p⟫) = Fv (K.zd (c * 2 + t)) a Q P * ⟪K.w (c * 2 + t) a, K.X (c * 2 + t) p (4 + Q)⟫
  rw [K.X_eq _ _ _ ht, K.T_odd hQ, Bj, zd, (dct c ht).1, inner_smul_right, y]; /-> ⊢ cpar (c / 2) 8 * (Fv (k_z (kof K.S (c / 2))) a Q P * ⟪K.w (c * 2 + t) a, (K.A t (4 + Q)) ((K.T (c / 2)) ((K.A (c % 2) p) K.v))⟫) = Fv (k_z (kof K.S (c / 2))) a Q P * (cpar (c / 2) 8 * ⟪K.w (c * 2 + t) a, (K.A t (4 + Q)) ((K.T (c / 2)) ((K.A (c % 2) p) K.v))⟫) -/ ring
def WZ (d : ℕ) := BV 16 1344 (K.w d) (K.xh d) fun a s => Wz s (k_t (kof K.S (d / 4))) a
def WD (d : ℕ) := BV 16 1344 (K.w d) (K.xh d) (Wd (cls K.S (d / 4)))
def WV (d : ℕ) := QV (t_n (k_t (kof K.S (d / 4)))) (K.xh d) (Wv (k_t (kof K.S (d / 4))))
def FV (d : ℕ) := ∑ a ∈ range 16, ∑ P ∈ range 164, K.J d a P (4 + P)
def YM (c : ℕ) := QV 168 (K.y c) (Mg (cls K.S (c / 2))) - ∑ p ∈ range 168, (if k_n (kof K.S (c / 2)) ≤ p then k_g (kof K.S (c / 2)) else 0) * ⟪K.y c p, K.y c p⟫
def YR (c : ℕ) := QV 164 (fun R => K.y c (4 + R)) (Rk (kof K.S (c / 2)))
theorem WD_eq (G : Cls.Facts) (hd : d < 1024) : K.WD d = K.WZ d - QV 16 (K.w d) (Fed (kof K.S (d / 4)))
    - 2 * ∑ a ∈ range 16, ∑ P ∈ range 164, ∑ i ∈ range 4, g_A (cls K.S (d / 4)) P i * K.J d a P i := by
  have n {a} (ha : a < 16) (h : g_u (cls K.S (d / 4)) a ≠ 1) : Null (K.w d a) := by
    obtain h | h | h := (G.2.2.2.1 _ K.hS d hd a ha).resolve_left h
    --> h : live K.S (d / 4) 2 (d / 2 % 2 + d % 2) ≠ 1
    · exact (K.lab_X ..).dead h
    --> h : xs d (src (k_z (kof K.S (d / 4))) a % 8) = 0
    · rw [w, ← Nat.div_add_mod' (src _ _) 8, K.xh_eq hd _ (by omega), zd, h, zero_smul]; /-> ⊢ Null 0 -/ exact null_zero
    --> h : k_z (kof K.S (d / 4)) ≠ 2 ∧ zs d a = 0
    · rw [w, zd, K.xh_src hd h.1 ha, h.2, zero_smul]; exact null_zero
  have m (f : ℕ → ℕ → ℝ) : BV 16 1344 (K.w d) (K.xh d) (fun a s => if g_u (cls K.S (d / 4)) a = 1 then f a s else 0) = BV 16 1344 (K.w d) (K.xh d) f := by
    sc a ha; sc s hs; beta_reduce; split_ifs with h; rfl; /-> a : ℕ;  ha : a < 16;  s : ℕ;  hs : s < 1344;  h : ¬g_u (cls K.S (d / 4)) a = 1  ⊢ 0 * ⟪K.w d a, K.xh d s⟫ = f a s * ⟪K.w d a, K.xh d s⟫ -/ simp [n ha h _]
  unfold WD Wd; rw [m, BV_sub, BV_sub, BV_src]; refine congrArg₂ _ (congrArg₂ _ rfl ?_) ?_
  --> ⊢ (BV 16 16 (K.w d) (fun b => K.xh d (src (k_z (g_p (cls K.S (d / 4)))) b)) fun a b => if g_u (cls K.S (d / 4)) b = 1 then Fe (g_p (cls K.S (d / 4))) a b else 0) = …
  · sc a ha; sc b hb; change ite _ _ _ * ⟪_, K.w d b⟫ = _; split_ifs with h
    --> a : ℕ;  ha : a < 16;  b : ℕ;  hb : b < 16;  h : g_u (cls K.S (d / 4)) b = 1
    --> ⊢ Fe (g_p (cls K.S (d / 4))) a b * ⟪K.w d a, K.w d b⟫ = Fed (kof K.S (d / 4)) a b * ⟪K.w d a, K.w d b⟫
    · exact congrArg₂ _ (memo fun h => if_pos h) rfl
    --> a : ℕ;  ha : a < 16;  b : ℕ;  hb : b < 16;  h : ¬g_u (cls K.S (d / 4)) b = 1
    --> ⊢ 0 * ⟪K.w d a, K.w d b⟫ = Fed (kof K.S (d / 4)) a b * ⟪K.w d a, K.w d b⟫
    · simp [(n hb h).r]
  --> ⊢ (BV 16 1344 (K.w d) (K.xh d) fun a s => if 4 ≤ s / 8 ∧ 4 ≤ s % 8 then 2 * ∑ P ∈ range 164, g_A (cls K.S (d / 4)) P (s % 8 - 4) * Fv (k_z (g_p (cls K.S (d / 4)))) a (s / 8 - 4) P else 0) = …
  · rw [mul_sum]; sc a ha; simp only [ite_mul, zero_mul, sum_hi]; simp only [J, mul_sum, sum_mul]
    --> a : ℕ;  ha : a < 16
    --> ⊢ ∑ x ∈ range 164, ∑ x_1 ∈ range 4, ∑ i ∈ range 164, 2 * (g_A (cls K.S (d / 4)) i (((4 + x) * 8 + (4 + x_1)) % 8 - 4) * Fv (k_z (g_p (cls K.S (d / 4)))) a (((4 + x) * 8 + (4 + x_1)) / 8 - 4) i) * ⟪K.w d a, K.xh d ((4 + x) * 8 + (4 + x_1))⟫ = ∑ x ∈ range 164, ∑ x_1 ∈ range 4, ∑ i ∈ range 164, 2 * (g_A (cls K.S (d / 4)) x x_1 * (Fv (K.zd d) a i x * ⟪K.w d a, K.X d x_1 (4 + i)⟫))
    rw [sum_comm_cycle]; sc P hP; rw [sum_comm]; sc i hi; sc Q hQ
    --> P : ℕ;  hP : P < 164;  i : ℕ;  hi : i < 4;  Q : ℕ;  hQ : Q < 164
    --> ⊢ 2 * (g_A (cls K.S (d / 4)) P (((4 + Q) * 8 + (4 + i)) % 8 - 4) * Fv (k_z (g_p (cls K.S (d / 4)))) a (((4 + Q) * 8 + (4 + i)) / 8 - 4) P) * ⟪K.w d a, K.xh d ((4 + Q) * 8 + (4 + i))⟫ = 2 * (g_A (cls K.S (d / 4)) P i * (Fv (K.zd d) a Q P * ⟪K.w d a, K.X d i (4 + Q)⟫))
    simp only [xh, bp_eq _ hi, show ((4 + Q) * 8 + (4 + i)) % 8 - 4 = i by omega, show ((4 + Q) * 8 + (4 + i)) / 8 - 4 = Q by omega, zd, kof]; /-> ⊢ 2 * (g_A (cls K.S (d / 4)) P i * Fv (k_z (g_p (cls K.S (d / 4)))) a Q P) * ⟪K.w d a, K.X d i (4 + Q)⟫ = 2 * (g_A (cls K.S (d / 4)) P i * (Fv (k_z (g_p (cls K.S (d / 4)))) a Q P * ⟪K.w d a, K.X d i (4 + Q)⟫)) -/ ring
theorem class_le (G : Cls.Facts) (hc : c < 512) : K.YM c + K.YR c ≤ QV 168 (K.y c) (Mm K.S)
    + ∑ t ∈ range 2, (fun d => K.WZ d + 2 * K.FV d + K.OW d - K.WD d) (c * 2 + t) := by
  have o := K.ok G (show c / 2 < 256 by omega)
  --> o : Ok K.S (c / 2)
  have p : 0 ≤ QV 168 (K.y c) (cM (cls K.S (c / 2)) (kof K.S (c / 2))) + (BV 164 168 (fun P => cpar (c / 2) 8 • K.zeta c P) (K.y c) (cA (cls K.S (c / 2)))
      + QV 164 (fun P => cpar (c / 2) 8 • K.zeta c P) (Ga (kof K.S (c / 2)))) := by
    refine (QV_nonneg 332 (fun p => if p < 168 then K.y c p else cpar (c / 2) 8 • K.zeta c (p - 168)) (G.2.1 _ o.g)).trans_eq ?_
    --> ⊢ (QV 332 (fun p => if p < 168 then K.y c p else cpar (c / 2) 8 • K.zeta c (p - 168)) fun p q => if p < 168 then if q < 168 then cM (cls K.S (c / 2)) (g_p (cls K.S (c / 2))) p q else 0 else if q < 168 then cA (cls K.S (c / 2)) (p - 168) q else Ga (g_p (cls K.S (c / 2))) (p - 168) (q - 168)) = …
    have n (i : ℕ) : ¬168 + i < 168 := by omega
    simp only [QV, BV, sum_app 168 164 (N := 332) rfl, n, if_false, Nat.add_sub_cancel_left, ← sum_add_distrib (s := range 164)]; refine congrArg₂ _ ?_ ?_
    · sc p hp; simp only [if_pos hp, zero_mul, sum_const_zero, add_zero]; sc q hq; /-> p : ℕ;  hp : p < 168;  q : ℕ;  hq : q < 168  ⊢ (if q < 168 then … else 0) * ⟪K.y c p, if q < 168 then K.y c q else cpar (c / 2) 8 • K.zeta c (q - 168)⟫ = cM (cls K.S (c / 2)) (kof K.S (c / 2)) p q * ⟪K.y c p, K.y c q⟫ -/ simp only [if_pos hq, kof]
    · sc p hp; refine congrArg₂ _ ?_ rfl; sc q hq; /-> p : ℕ;  hp : p < 164;  q : ℕ;  hq : q < 168  ⊢ (if q < 168 then cA (cls K.S (c / 2)) p q else Ga (g_p (cls K.S (c / 2))) p (q - 168)) * ⟪cpar (c / 2) 8 • K.zeta c p, if q < 168 then K.y c q else cpar (c / 2) 8 • K.zeta c (q - 168)⟫ = cA (cls K.S (c / 2)) p q * ⟪cpar (c / 2) 8 • K.zeta c p, K.y c q⟫ -/ simp only [if_pos hq]
  have a : BV 164 168 (fun P => cpar (c / 2) 8 • K.zeta c P) (K.y c) (cA (cls K.S (c / 2)))
      = ∑ t ∈ range 2, 2 * (∑ a ∈ range 16, ∑ P ∈ range 164, ∑ i ∈ range 4, g_A (cls K.S (c / 2)) P i * K.J (c * 2 + t) a P i + K.FV (c * 2 + t)) := by
    simp only [BV, zeta_y, FV, ← sum_add_distrib, mul_sum]; rw [sum_comm_cycle]; sc t ht; rw [sum_comm_cycle]; sc a ha; sc P hP
    --> t : ℕ;  ht : t < 2;  a : ℕ;  ha : a < 16;  P : ℕ;  hP : P < 164
    --> ⊢ ∑ y ∈ range 168, cA (cls K.S (c / 2)) P y * K.J (c * 2 + t) a P y = 2 * (… + K.J (c * 2 + t) a P (4 + P))
    rw [sum_app 4 164 (N := 168) rfl, mul_add, mul_sum]; refine congrArg₂ _ ?_ ?_
    --> ⊢ ∑ i ∈ range 4, cA (cls K.S (c / 2)) P i * K.J (c * 2 + t) a P i = ∑ i ∈ range 4, 2 * (g_A (cls K.S (c / 2)) P i * K.J (c * 2 + t) a P i)
    · sc i hi; /-> i : ℕ;  hi : i < 4  ⊢ cA (cls K.S (c / 2)) P i * K.J (c * 2 + t) a P i = 2 * (g_A (cls K.S (c / 2)) P i * K.J (c * 2 + t) a P i) -/ rw [cA, if_pos hi, mul_assoc]
    --> ⊢ ∑ j ∈ range 164, cA (cls K.S (c / 2)) P (4 + j) * K.J (c * 2 + t) a P (4 + j) = 2 * K.J (c * 2 + t) a P (4 + P)
    · simp [cA, hP]
  have r : QV 168 (K.y c) (fun p q => if 4 ≤ p ∧ 4 ≤ q then Rk (kof K.S (c / 2)) (p - 4) (q - 4) else 0) = K.YR c := by
    simp only [YR, QV, ite_and, ite_mul, zero_mul, ← ite_sum_zero, sum_four 164 (N := 168) rfl, Nat.add_sub_cancel_left]
  unfold cM at p; rw [a, QV_BV 164, BV_smul, cpar_sq, ← QV_BV, QV_sub, QV_sub, QV_add, QV_diag, r, o.z] at p
  --> p : 0 ≤ QV 168 (K.y c) (Mm K.S) + ∑ i ∈ range 168, (if k_n (kof K.S (c / 2)) ≤ i then k_g (kof K.S (c / 2)) else 0) * ⟪K.y c i, K.y c i⟫ - K.YR c - QV 168 (K.y c) (Mg (cls K.S (c / 2))) + (∑ t ∈ range 2, 2 * (∑ a ∈ range 16, ∑ P ∈ range 164, ∑ i ∈ range 4, g_A (cls K.S (c / 2)) P i * K.J (c * 2 + t) a P i + K.FV (c * 2 + t)) + 1 * QV 164 (K.zeta c) (Ga (kof K.S (c / 2))))
  have z := K.zeta_le G hc
  --> z : QV 164 (K.zeta c) (Ga (kof K.S (c / 2))) ≤ ∑ t ∈ range 2, QV 16 (K.w (c * 2 + t)) (Fed (kof K.S (c / 2))) + ∑ t ∈ range 2, K.OW (c * 2 + t)
  simp only [sum_range_succ _ 1, sum_range_one, YM] at p z ⊢
  --> p : 0 ≤ … + (2 * (∑ a ∈ range 16, ∑ P ∈ range 164, ∑ i ∈ range 4, g_A (cls K.S (c / 2)) P i * K.J (c * 2 + 0) a P i + K.FV (c * 2 + 0)) + 2 * (∑ a ∈ range 16, ∑ P ∈ range 164, ∑ i ∈ range 4, g_A (cls K.S (c / 2)) P i * K.J (c * 2 + 1) a P i + K.FV (c * 2 + 1)) + …)
  --> z : … ≤ QV 16 (K.w (c * 2 + 0)) (Fed (kof K.S (c / 2))) + QV 16 (K.w (c * 2 + 1)) (Fed (kof K.S (c / 2))) + (K.OW (c * 2 + 0) + K.OW (c * 2 + 1))
  --> ⊢ QV 168 (K.y c) (Mg (cls K.S (c / 2))) - ∑ p ∈ range 168, (if k_n (kof K.S (c / 2)) ≤ p then k_g (kof K.S (c / 2)) else 0) * ⟪K.y c p, K.y c p⟫ + K.YR c ≤ QV 168 (K.y c) (Mm K.S) + (K.WZ (c * 2 + 0) + 2 * K.FV (c * 2 + 0) + K.OW (c * 2 + 0) - K.WD (c * 2 + 0) + (K.WZ (c * 2 + 1) + 2 * K.FV (c * 2 + 1) + K.OW (c * 2 + 1) - K.WD (c * 2 + 1)))
  rw [K.WD_eq G (by omega), K.WD_eq G (by omega), (dct c one_lt_two).1, (dct c two_pos).1]; /-> ⊢ … ≤ QV 168 (K.y c) (Mm K.S) + (… - (K.WZ (c * 2 + 0) - QV 16 (K.w (c * 2 + 0)) (Fed (kof K.S (c / 2))) - 2 * ∑ a ∈ range 16, ∑ P ∈ range 164, ∑ i ∈ range 4, g_A (cls K.S (c / 2)) P i * K.J (c * 2 + 0) a P i) + (… - (K.WZ (c * 2 + 1) - QV 16 (K.w (c * 2 + 1)) (Fed (kof K.S (c / 2))) - 2 * ∑ a ∈ range 16, ∑ P ∈ range 164, ∑ i ∈ range 4, g_A (cls K.S (c / 2)) P i * K.J (c * 2 + 1) a P i))) -/ linarith
def ND (d : ℕ) (f : ℕ → ℕ → ℕ → ℕ → ℝ) := ∑ a ∈ range 16, ∑ p ∈ range 164, ∑ q ∈ range 164, f (K.zd d) a p q * ⟪K.w d a, K.X d (4 + p) (4 + q)⟫
theorem sum_d (f : ℕ → ℝ) : ∑ d ∈ range 1024, f d = ∑ s ∈ range 2, ∑ t ∈ range 2, ∑ D ∈ range 256, f ((D * 2 + s) * 2 + t) := by
  rw [sum_prod 512 2 rfl, sum_prod 256 2 (N := 512) rfl, ← sum_comm_cycle]
theorem X_st {s} (hs : s < 2) (ht : t < 2) (D) : K.X ((D * 2 + s) * 2 + t) = fun p q => K.T D (K.A t q (K.A s p K.v)) := by
  funext p q; rw [K.X_eq _ _ _ ht]; /-> p q : ℕ  ⊢ (K.T ((D * 2 + s) / 2)) ((K.A t q) ((K.A ((D * 2 + s) % 2) p) K.v)) = (K.T D) ((K.A t q) ((K.A s p) K.v)) -/ simp only [dct D hs]
theorem ND_eq : ∑ d ∈ range 1024, K.ND d (fun z a p q => Nd z (mir z a) q p) = ∑ d ∈ range 1024, K.ND d Nd := by
  rw [sum_d, sum_d, sum_comm]; sc s hs; sc t ht; sc D hD
  --> s : ℕ;  hs : s < 2;  t : ℕ;  ht : t < 2;  D : ℕ;  hD : D < 256
  --> ⊢ (K.ND ((D * 2 + t) * 2 + s) fun z a p q => Nd z (mir z a) q p) = K.ND ((D * 2 + s) * 2 + t) Nd
  simp only [ND, w, xh, zd, dct _ hs, dct _ ht, K.X_st hs ht, K.X_st ht hs]
  generalize k_z _ = z
  --> z : ℕ
  --> ⊢ ∑ x ∈ range 16, ∑ x_1 ∈ range 164, ∑ x_2 ∈ range 164, Nd z (mir z x) x_2 x_1 * ⟪(K.T D) ((K.A s (bp2 (src z x))) ((K.A t (bp1 (src z x))) K.v)), (K.T D) ((K.A s (4 + x_2)) ((K.A t (4 + x_1)) K.v))⟫ = ∑ x ∈ range 16, ∑ x_1 ∈ range 164, ∑ x_2 ∈ range 164, Nd z x x_1 x_2 * ⟪(K.T D) ((K.A t (bp2 (src z x))) ((K.A s (bp1 (src z x))) K.v)), (K.T D) ((K.A t (4 + x_2)) ((K.A s (4 + x_1)) K.v))⟫
  have m : ∀ a ∈ range 16, mir z a ∈ range 16 ∧ mir z (mir z a) = a ∧ bp1 (src z (mir z a)) = bp2 (src z a) ∧ bp2 (src z (mir z a)) = bp1 (src z a) := by
    by_cases h : z = 2 <;> simp only [mir, src, h, if_true, if_false, bp1, bp2] <;> decide
  refine sum_nbij' (mir z) (mir z) (fun a h => (m a h).1) (fun a h => (m a h).1) (fun a h => (m a h).2.1) (fun a h => (m a h).2.1) fun a h => ?_
  --> a : ℕ;  h : a ∈ range 16
  --> ⊢ ∑ x ∈ range 164, ∑ x_1 ∈ range 164, Nd z (mir z a) x_1 x * ⟪(K.T D) ((K.A s (bp2 (src z a))) ((K.A t (bp1 (src z a))) K.v)), (K.T D) ((K.A s (4 + x_1)) ((K.A t (4 + x)) K.v))⟫ = ∑ x ∈ range 164, ∑ x_1 ∈ range 164, Nd z (mir z a) x x_1 * ⟪(K.T D) ((K.A t (bp2 (src z (mir z a)))) ((K.A s (bp1 (src z (mir z a)))) K.v)), (K.T D) ((K.A t (4 + x_1)) ((K.A s (4 + x)) K.v))⟫
  rw [sum_comm]; sc p hp; sc q hq; /-> p : ℕ;  hp : p < 164;  q : ℕ;  hq : q < 164  ⊢ Nd z (mir z a) p q * ⟪…, (K.T D) ((K.A s (4 + p)) ((K.A t (4 + q)) K.v))⟫ = Nd z (mir z a) p q * ⟪…, (K.T D) ((K.A t (4 + q)) ((K.A s (4 + p)) K.v))⟫ -/ simp only [(m a h).2.2, K.AA t _ s, map_neg, inner_neg_neg]
theorem cls_bound (G : Cls.Facts) {E : ℝ} (h : ∀ l : ℕ → ℕ → ℕ → Fock, Cst 4 + ∑ s ∈ range 2, QV 168 (fun p => K.A s p K.v) (Mm K.S)
      + ∑ s ∈ range 2, ∑ t ∈ range 2, PL K.S (l s t) (fun p q => K.A t q (K.A s p K.v)) ≤ E) :
    Cst 4 + ∑ c ∈ range 512, (K.YM c + K.YR c) + ∑ d ∈ range 1024, (K.WV d + K.WD d - K.OW d) ≤ E := by
  choose m hm using fun s t => K.glue (fun p q => K.A t q (K.A s p K.v)) fun D => ell (k_t (kof K.S (((D * 2 + s) * 2 + t) / 4))) (K.xh ((D * 2 + s) * 2 + t))
  --> m : ℕ → ℕ → ℕ → Fock
  --> hm : ∀ (s t : ℕ), (∑ D ∈ range 256, PL K.S (ell (k_t (kof K.S (((D * 2 + s) * 2 + t) / 4))) (K.xh ((D * 2 + s) * 2 + t))) fun p q => (K.T D) ((K.A t q) ((K.A s p) K.v))) ≤ PL K.S (m s t) fun p q => (K.A t q) ((K.A s p) K.v)
  have a : ∑ d ∈ range 1024, (K.WV d + K.WZ d + K.ND d fun z a p q => Fm z a (4 + p) (4 + q)) ≤ ∑ s ∈ range 2, ∑ t ∈ range 2, PL K.S (m s t) (fun p q => K.A t q (K.A s p K.v)) := by
    rw [sum_d]; sl s hs; sl t ht; refine le_trans (le_of_eq ?_) (hm s t); sc D hD; rw [← K.X_st hs ht]
    --> s : ℕ;  hs : s < 2;  t : ℕ;  ht : t < 2;  D : ℕ;  hD : D < 256
    --> ⊢ (K.WV ((D * 2 + s) * 2 + t) + K.WZ ((D * 2 + s) * 2 + t) + K.ND ((D * 2 + s) * 2 + t) …) = PL K.S (ell (k_t (kof K.S (((D * 2 + s) * 2 + t) / 4))) (K.xh ((D * 2 + s) * 2 + t))) (K.X ((D * 2 + s) * 2 + t))
    have o := K.ok G (show ((D * 2 + s) * 2 + t) / 4 < 256 by omega)
    --> o : Ok K.S (((D * 2 + s) * 2 + t) / 4)
    generalize (D * 2 + s) * 2 + t = d at o
    --> d : ℕ;  o : Ok K.S (d / 4)
    --> ⊢ (K.WV d + K.WZ d + K.ND d …) = PL K.S (ell (k_t (kof K.S (d / 4))) (K.xh d)) (K.X d)
    have := PL_eq o.t (K.X d) (K.xh d) fun _ => rfl
    rw [← k_z, o.z] at this; rw [this]; rfl
  have b : ∑ s ∈ range 2, QV 168 (fun p => K.A s p K.v) (Mm K.S) = ∑ c ∈ range 512, QV 168 (K.y c) (Mm K.S) := by
    rw [sum_prod 256 2 (N := 512) rfl, sum_comm]; sc s hs
    --> s : ℕ;  hs : s < 2
    --> ⊢ QV 168 (fun p => (K.A s p) K.v) (Mm K.S) = ∑ x ∈ range 256, QV 168 (K.y (x * 2 + s)) (Mm K.S)
    simp only [QV, K.y_eq _ _ hs, sum_comm (s := range 256) (t := range 168), ← mul_sum, T_iso]
  have c := sum_le_sum fun c hc => K.class_le G (mem_range.1 hc : c < 512)
  --> c : ∑ i ∈ range 512, (K.YM i + K.YR i) ≤ ∑ i ∈ range 512, (QV 168 (K.y i) (Mm K.S) + ∑ t ∈ range 2, (fun d => K.WZ d + 2 * K.FV d + K.OW d - K.WD d) (i * 2 + t))
  rw [sum_add_distrib (f := fun c => QV _ _ _), ← sum_prod 512 2 (N := 1024) rfl fun d => K.WZ d + 2 * K.FV d + K.OW d - K.WD d] at c
  --> c : ∑ i ∈ range 512, (K.YM i + K.YR i) ≤ ∑ x ∈ range 512, QV 168 (K.y x) (Mm K.S) + ∑ i ∈ range 1024, (K.WZ i + 2 * K.FV i + K.OW i - K.WD i)
  have f (d) : 2 * K.FV d = K.ND d (fun z a p q => Fm z a (4 + p) (4 + q)) + 2 * (K.ND d Nd - K.ND d fun z a p q => Nd z (mir z a) q p) := by
    simp only [FV, ND, J, Fv, ← sum_sub_distrib, mul_sum, ← sum_add_distrib]; sc a ha; sc p hp; sc q hq; /-> a : ℕ;  ha : a < 16;  p : ℕ;  hp : p < 164;  q : ℕ;  hq : q < 164  ⊢ 2 * ((Fm (K.zd d) a (4 + p) (4 + q) / 2 + (Nd (K.zd d) a p q - Nd (K.zd d) (mir (K.zd d) a) q p)) * ⟪K.w d a, K.X d (4 + p) (4 + q)⟫) = Fm (K.zd d) a (4 + p) (4 + q) * ⟪K.w d a, K.X d (4 + p) (4 + q)⟫ + 2 * (Nd (K.zd d) a p q * ⟪K.w d a, K.X d (4 + p) (4 + q)⟫ - Nd (K.zd d) (mir (K.zd d) a) q p * ⟪K.w d a, K.X d (4 + p) (4 + q)⟫) -/ ring
  simp only [f, sum_add_distrib, sum_sub_distrib, ← mul_sum, ND_eq] at a c ⊢; linarith [h m]
end Ctx
end QM
end
end

-- Module Blk
def Blk.Facts : Prop :=
  (∀ «z» : ℕ, «z» < (6 : ℕ) → (∀ «v» : ℕ, «v» < (Numerics.«fN» «z») → (((Numerics.«fK» «z») ≤ (Numerics.«fkey» «z» «v»)) ∨ (((Numerics.«f_p» «z» «v») < (Numerics.«flen» «z» (Numerics.«fkey» «z» «v»))) ∧ ((Numerics.«flst» «z» (Numerics.«fkey» «z» «v») (Numerics.«f_p» «z» … (the rest restates the numerics in Lean)
section
noncomputable section
namespace QM
set_option maxHeartbeats 60000
open Real Finset Numerics
open scoped RealInnerProductSpace
theorem dm_eq (i : ℕ) {j m : ℕ} (h : j < m) : (i * m + j) / m = i ∧ (i * m + j) % m = j :=
  (Nat.div_mod_unique (by omega)).2 ⟨by ring, h⟩
theorem sum_dm (n m : ℕ) (g : ℕ → ℕ → ℝ) : ∑ i ∈ range n, ∑ j ∈ range m, g i j = ∑ v ∈ range (n * m), g (v / m) (v % m) := by
  rw [sum_prod n m (N := n * m) rfl]; sc i hi; sc j hj; rw [(dm_eq i hj).1, (dm_eq i hj).2]
section
variable (B : Blk.Facts) {z : ℕ} (hz : z < 6) {N M : ℕ}
include B hz
theorem fibre (hN : fN z = N) (hM : fK z = M) (f : ℕ → ℝ) (F : ℕ → ℕ → ℝ) (h : ∀ v < N, f v = if fkey z v < M then F (fkey z v) v else 0) :
    ∑ v ∈ range N, f v = ∑ k ∈ range M, ∑ t ∈ range (flen z k), F k (flst z k t) := by
  subst hN hM
  --> h : ∀ v < fN z, f v = if fkey z v < fK z then F (fkey z v) v else 0
  --> ⊢ ∑ v ∈ range (fN z), f v = ∑ k ∈ range (fK z), ∑ t ∈ range (flen z k), F k (flst z k t)
  rw [sum_congr rfl fun v hv => h v (mem_range.1 hv), ← sum_filter, sum_sigma']
  --> ⊢ ∑ a ∈ range (fN z) with fkey z a < fK z, F (fkey z a) a = ∑ x ∈ (range (fK z)).sigma fun k => range (flen z k), F x.fst (flst z x.fst x.snd)
  have a {v} (hv : v ∈ {v ∈ range (fN z) | fkey z v < fK z}) := (B.1 z hz v (mem_range.1 (mem_filter.1 hv).1)).resolve_left (mem_filter.1 hv).2.not_ge
  --> a : ∀ {v : ℕ}, v ∈ {v ∈ range (fN z) | fkey z v < fK z} → f_p z v < flen z (fkey z v) ∧ flst z (fkey z v) (f_p z v) = v
  have b {x : Σ _ : ℕ, ℕ} (hx : x ∈ (range (fK z)).sigma fun k => range (flen z k)) := B.2.1 z hz x.1 (mem_range.1 (mem_sigma.1 hx).1) x.2 (mem_range.1 (mem_sigma.1 hx).2)
  --> b : ∀ {x : (_ : ℕ) × ℕ}, (x ∈ (range (fK z)).sigma fun k => range (flen z k)) → flst z x.fst x.snd < fN z ∧ fkey z (flst z x.fst x.snd) = x.fst ∧ f_p z (flst z x.fst x.snd) = x.snd
  refine sum_nbij' (fun v => ⟨fkey z v, f_p z v⟩) (fun x => flst z x.1 x.2) (fun v h => mem_sigma.2 ⟨mem_range.2 (mem_filter.1 h).2, mem_range.2 (a h).1⟩)
    (fun x h => mem_filter.2 ⟨mem_range.2 (b h).1, (b h).2.1.trans_lt (mem_range.1 (mem_sigma.1 h).1)⟩) (fun v h => (a h).2) (fun x h => ?_) fun v h => ?_
  --> x : (_ : ℕ) × ℕ;  h : x ∈ (range (fK z)).sigma fun k => range (flen z k)
  --> ⊢ ⟨fkey z (flst z x.fst x.snd), f_p z (flst z x.fst x.snd)⟩ = x
  · simp only [(b h).2]
  --> v : ℕ;  h : v ∈ {a ∈ range (fN z) | fkey z a < fK z}
  --> ⊢ F (fkey z v) v = F ⟨fkey z v, f_p z v⟩.fst (flst z ⟨fkey z v, f_p z v⟩.fst ⟨fkey z v, f_p z v⟩.snd)
  · simp only [(a h).2]
theorem fibre2 (hN : fN z = N) (hM : fK z = M) (f : ℕ → ℕ → ℝ) (F : ℕ → ℕ → ℕ → ℕ → ℝ)
    (h : ∀ v < N, ∀ w < N, f v w = if fkey z v < M then if fkey z w < M then F (fkey z v) (fkey z w) v w else 0 else 0) :
    ∑ v ∈ range N, ∑ w ∈ range N, f v w = ∑ a ∈ range M, ∑ b ∈ range M, ∑ t ∈ range (flen z a), ∑ u ∈ range (flen z b), F a b (flst z a t) (flst z b u) := by
  refine (fibre B hz hN hM _ (fun a v => ∑ b ∈ range M, ∑ u ∈ range (flen z b), F a b v (flst z b u)) fun v hv => ?_).trans (sum_congr rfl fun _ _ => sum_comm)
  --> v : ℕ;  hv : v < N
  --> ⊢ ∑ w ∈ range N, f v w = if fkey z v < M then ∑ b ∈ range M, ∑ u ∈ range (flen z b), F (fkey z v) b v (flst z b u) else 0
  split_ifs with k
  --> k : fkey z v < M
  --> ⊢ ∑ w ∈ range N, f v w = ∑ b ∈ range M, ∑ u ∈ range (flen z b), F (fkey z v) b v (flst z b u)
  · exact fibre B hz hN hM _ (fun b w => F (fkey z v) b v w) fun w hw => by rw [h v hv w hw, if_pos k]
  --> k : ¬fkey z v < M  ⊢ ∑ w ∈ range N, f v w = 0
  · exact sum_eq_zero fun w hw => by rw [h v hv w (mem_range.1 hw), if_neg k]
theorem fibre3 (A Q : ℕ) (hN : fN z = N * A * 8) (hM : fK z = M * Q) (P : ℕ → ℕ → ℕ → ℝ) (i j : ℕ → ℕ → ℕ → ℕ)
    (hk : ∀ v, fkey z v = if P (v / 8 / A) (v / 8 % A) (v % 8) = 0 then M * Q else i (v / 8 / A) (v / 8 % A) (v % 8) * Q + j (v / 8 / A) (v / 8 % A) (v % 8))
    (hl : ∀ d < N, ∀ a < A, ∀ m < 8, i d a m < M ∧ j d a m < Q) (F : ℕ → ℕ → ℕ → ℕ → ℕ → ℝ) :
    ∑ d ∈ range N, ∑ a ∈ range A, ∑ m ∈ range 8, P d a m * F (i d a m) (j d a m) d a m = ∑ c ∈ range M, ∑ e ∈ range Q, ∑ t ∈ range (flen z (c * Q + e)),
      (fun v => P (v / 8 / A) (v / 8 % A) (v % 8) * F c e (v / 8 / A) (v / 8 % A) (v % 8)) (flst z (c * Q + e) t) := by
  rw [sum_dm N, sum_dm (N * A), sum_dm M]; simp only [Nat.div_add_mod']
  --> ⊢ ∑ v ∈ range (N * A * 8), P (v / 8 / A) (v / 8 % A) (v % 8) * F (i (v / 8 / A) (v / 8 % A) (v % 8)) (j (v / 8 / A) (v / 8 % A) (v % 8)) (v / 8 / A) (v / 8 % A) (v % 8) = ∑ x ∈ range (M * Q), ∑ x_1 ∈ range (flen z x), P (flst z x x_1 / 8 / A) (flst z x x_1 / 8 % A) (flst z x x_1 % 8) * F (x / Q) (x % Q) (flst z x x_1 / 8 / A) (flst z x x_1 / 8 % A) (flst z x x_1 % 8)
  refine fibre B hz hN hM _ (fun k v => P (v / 8 / A) (v / 8 % A) (v % 8) * F (k / Q) (k % Q) (v / 8 / A) (v / 8 % A) (v % 8)) fun v hv => ?_
  --> v : ℕ;  hv : v < N * A * 8
  --> ⊢ … = if fkey z v < M * Q then P (v / 8 / A) (v / 8 % A) (v % 8) * F (fkey z v / Q) (fkey z v % Q) (v / 8 / A) (v / 8 % A) (v % 8) else 0
  have r : v / 8 < A * N := by rw [mul_comm]; /-> ⊢ v / 8 < N * A -/ omega
  have l := hl (v / 8 / A) (Nat.div_lt_of_lt_mul r) (v / 8 % A) (Nat.mod_lt _ (Nat.pos_of_lt_mul_right r)) (v % 8) (by omega)
  --> l : i (v / 8 / A) (v / 8 % A) (v % 8) < M ∧ j (v / 8 / A) (v / 8 % A) (v % 8) < Q
  rw [hk]; by_cases h : P (v / 8 / A) (v / 8 % A) (v % 8) = 0
  --> h : P (v / 8 / A) (v / 8 % A) (v % 8) = 0  ⊢ (long)
  · simp [h]
  --> h : ¬P (v / 8 / A) (v / 8 % A) (v % 8) = 0  ⊢ (long)
  · rw [if_neg h, if_pos (by nlinarith [l.1, l.2]), (dm_eq _ l.2).1, (dm_eq _ l.2).2]
end
namespace Ctx
variable (K : Ctx) {C c d : ℕ}
def ylo (c p : ℕ) := if p < nlo K.S c then K.y c p else 0
def yhi (c p : ℕ) := if p < nlo K.S c then 0 else K.y c p
def xof (y : ℕ → ℕ → Fock) (d s : ℕ) := xs d (s % 8) • y (xc d (s % 8)) (s / 8)
def NH (c : ℕ) := ∑ p ∈ range 168, ⟪K.yhi c p, K.yhi c p⟫
def YY (f : ℕ → ℕ → ℕ → ℕ → ℝ) := ∑ c ∈ range 512, ∑ e ∈ range 512, BV 168 168 (K.ylo c) (K.ylo e) fun p q => f c p e q
def Yv (v : ℕ) := if v < 256 then K.u v else K.ylo (vc v) (vp v)
def Zv (v : ℕ) := if v < 256 then K.u v else if 4 ≤ vp v ∧ vp v < nlo K.S (vc v) then K.y (vc v) (vp v) else 0
theorem all_eq : QV 86272 K.Yv (Hall K.S) = QV 256 K.u (Hu K.S) + K.YY (Hy K.S) := by
  have n (i : ℕ) : ¬256 + i < 256 := by omega
  simp only [QV, sum_app 256 86016 (N := 86272) rfl, Hall, Yv, n, if_false, vc, vp, Nat.add_sub_cancel_left]; refine congrArg₂ _ ?_ ?_
  · sc p hp; simp only [if_pos hp, zero_mul, sum_const_zero, add_zero]; sc q hq; /-> p : ℕ;  hp : p < 256;  q : ℕ;  hq : q < 256  ⊢ (if q < 256 then Hu K.S p q else 0) * ⟪K.u p, if q < 256 then K.u q else K.ylo ((q - 256) / 168) ((q - 256) % 168)⟫ = Hu K.S p q * ⟪K.u p, K.u q⟫ -/ simp only [if_pos hq]
  --> ⊢ ∑ x ∈ range 86016, (∑ x_1 ∈ range 256, (if x_1 < 256 then 0 else Hy K.S (x / 168) (x % 168) ((x_1 - 256) / 168) ((x_1 - 256) % 168)) * ⟪K.ylo (x / 168) (x % 168), if x_1 < 256 then K.u x_1 else K.ylo ((x_1 - 256) / 168) ((x_1 - 256) % 168)⟫ + ∑ x_1 ∈ range 86016, Hy K.S (x / 168) (x % 168) (x_1 / 168) (x_1 % 168) * ⟪K.ylo (x / 168) (x % 168), K.ylo (x_1 / 168) (x_1 % 168)⟫) = K.YY (Hy K.S)
  · unfold YY BV; rw [sum_prod 512 168 (N := 86016) rfl]; sc c hc; rw [sum_comm (s := range 512)]; sc p hp
    --> c : ℕ;  hc : c < 512;  p : ℕ;  hp : p < 168  ⊢ (long)
    rw [sum_eq_zero (s := range 256) fun q hq => by rw [if_pos (mem_range.1 hq), zero_mul], zero_add, sum_prod 512 168 (N := 86016) rfl]
    --> ⊢ ∑ i ∈ range 512, ∑ j ∈ range 168, Hy K.S ((c * 168 + p) / 168) ((c * 168 + p) % 168) ((i * 168 + j) / 168) ((i * 168 + j) % 168) * ⟪K.ylo ((c * 168 + p) / 168) ((c * 168 + p) % 168), K.ylo ((i * 168 + j) / 168) ((i * 168 + j) % 168)⟫ = ∑ x ∈ range 512, ∑ j ∈ range 168, (fun p q => Hy K.S c p x q) p j * ⟪K.ylo c p, K.ylo x j⟫
    sc e he; sc q hq; /-> e : ℕ;  he : e < 512;  q : ℕ;  hq : q < 168  ⊢ Hy K.S ((c * 168 + p) / 168) ((c * 168 + p) % 168) ((e * 168 + q) / 168) ((e * 168 + q) % 168) * ⟪…, K.ylo ((e * 168 + q) / 168) ((e * 168 + q) % 168)⟫ = (fun p q => Hy K.S c p e q) p q * ⟪K.ylo c p, K.ylo e q⟫ -/ simp only [dm_eq _ hp, dm_eq _ hq]
theorem YM_eq : ∑ c ∈ range 512, K.YM c = K.YY (fun c p e q => if c = e then Mg (cls K.S (c / 2)) p q else 0) - ∑ c ∈ range 512, k_g (kof K.S (c / 2)) * K.NH c := by
  rw [YY, ← sum_sub_distrib]; sc c hc; rw [YM]; refine congrArg₂ _ ?_ ?_
  --> c : ℕ;  hc : c < 512
  --> ⊢ QV 168 (K.y c) (Mg (cls K.S (c / 2))) = ∑ e ∈ range 512, BV 168 168 (K.ylo c) (K.ylo e) fun p q => …
  · rw [sum_eq_single_of_mem c (mem_range.2 hc) fun e _ h => by simp only [BV, if_neg h.symm, zero_mul, sum_const_zero]]
    --> ⊢ … = BV 168 168 (K.ylo c) (K.ylo c) fun p q => if c = c then Mg (cls K.S (c / 2)) p q else 0
    sc p hp; sc q hq; unfold ylo nlo kof; simp only [Mg, if_true]; split_ifs <;> first | omega | simp
  --> c : ℕ;  hc : c < 512
  --> ⊢ ∑ p ∈ range 168, (if k_n (kof K.S (c / 2)) ≤ p then k_g (kof K.S (c / 2)) else 0) * ⟪K.y c p, K.y c p⟫ = k_g (kof K.S (c / 2)) * K.NH c
  · rw [NH, mul_sum]; sc p hp; unfold yhi nlo; /-> p : ℕ;  hp : p < 168  ⊢ … = k_g (kof K.S (c / 2)) * ⟪if p < k_n (kof K.S (c / 2)) then 0 else K.y c p, if p < k_n (kof K.S (c / 2)) then 0 else K.y c p⟫ -/ split_ifs <;> first | omega | simp
variable (G : Cls.Facts) (B : Blk.Facts)
include G B
theorem W_split (hd : d < 1024) : K.WV d + K.WD d = QV 1344 (xof K.ylo d) (Wg (cls K.S (d / 4))) + BV 16 1344 (K.w d) (xof K.yhi d) (Wd (cls K.S (d / 4))) := by
  have e (s) : K.xh d s = xof K.ylo d s + xof K.yhi d s := by
    conv_lhs => rw [← Nat.div_add_mod' s 8, K.xh_eq hd _ (by omega)]
    --> ⊢ xs d (s % 8) • K.y (xc d (s % 8)) (s / 8) = xof K.ylo d s + xof K.yhi d s
    simp only [xof, ylo, yhi]; /-> ⊢ … = (xs d (s % 8) • if s / 8 < nlo K.S (xc d (s % 8)) then K.y (xc d (s % 8)) (s / 8) else 0) + xs d (s % 8) • if s / 8 < nlo K.S (xc d (s % 8)) then 0 else K.y (xc d (s % 8)) (s / 8) -/ split_ifs <;> simp
  have l {s} (h : s < 48 ∨ s < t_n (k_t (kof K.S (d / 4)))) : xof K.ylo d s = K.xh d s := by
    rw [e, left_eq_add, xof]; obtain k | k := B.2.2.2.1 _ K.hS d hd (s % 8) (by omega)
    --> k : xs d (s % 8) = 0  ⊢ xs d (s % 8) • K.yhi (xc d (s % 8)) (s / 8) = 0
    · rw [k, zero_smul]
    --> k : t_n (k_t (kof K.S (d / 4))) ≤ 8 * nlo K.S (xc d (s % 8)) ∧ (k_z (kof K.S (d / 4)) ≠ 2 ∨ nlo K.S (xc d (s % 8)) = 168)
    --> ⊢ xs d (s % 8) • K.yhi (xc d (s % 8)) (s / 8) = 0
    have := K.xc_lt hd (show s % 8 < 8 by omega)
    --> this : xc d (s % 8) < 512
    have := (K.ok G (show xc d (s % 8) / 2 < 256 by omega)).n
    --> this : 6 ≤ k_n (kof K.S (xc d (s % 8) / 2))
    rw [yhi, if_pos (by unfold nlo at *; omega), smul_zero]
  have t := (K.ok G (show d / 4 < 256 by omega)).t
  --> t : t_n (k_t (kof K.S (d / 4))) ≤ 1344
  unfold Wg; rw [QV_add, add_assoc, ← kof]; refine congrArg₂ _ ?_ ?_
  --> ⊢ K.WV d = QV 1344 (xof K.ylo d) fun s r => if s < t_n (k_t (kof K.S (d / 4))) ∧ r < t_n (k_t (kof K.S (d / 4))) then Wv (k_t (kof K.S (d / 4))) s r else 0
  · simp only [WV, QV, ite_and, ite_mul, zero_mul, ← ite_sum_zero, sum_cut t]; sc s hs; sc r hr; /-> s : ℕ;  hs : s < t_n (k_t (kof K.S (d / 4)));  r : ℕ;  hr : r < t_n (k_t (kof K.S (d / 4)))  ⊢ Wv (k_t (kof K.S (d / 4))) s r * ⟪K.xh d s, K.xh d r⟫ = Wv (k_t (kof K.S (d / 4))) s r * ⟪xof K.ylo d s, xof K.ylo d r⟫ -/ rw [l (.inr hs), l (.inr hr)]
  --> ⊢ K.WD d = (QV 1344 (xof K.ylo d) fun s r => if s < 48 then ∑ a ∈ range 16, if src (k_z (kof K.S (d / 4))) a = s then Wd (cls K.S (d / 4)) a r else 0 else 0) + …
  have m (s z) (f : ℕ → ℝ) : (if s < 48 then ∑ a ∈ range 16, if src z a = s then f a else 0 else 0) = ∑ a ∈ range 16, if src z a = s then f a else 0 :=
    ite_eq_left_iff.2 fun h => (sum_eq_zero fun a ha => if_neg (by have := src_lt z (mem_range.1 ha); omega)).symm
  simp only [m, WD, QV, BV, sum_mul]; rw [sum_comm_cycle, ← sum_add_distrib]; sc a ha
  --> a : ℕ;  ha : a < 16
  --> ⊢ ∑ j ∈ range 1344, Wd (cls K.S (d / 4)) a j * ⟪K.w d a, K.xh d j⟫ = ∑ x ∈ range 1344, ∑ y ∈ range 1344, (if src (k_z (kof K.S (d / 4))) a = x then Wd (cls K.S (d / 4)) a y else 0) * ⟪xof K.ylo d x, xof K.ylo d y⟫ + ∑ j ∈ range 1344, Wd (cls K.S (d / 4)) a j * ⟪K.w d a, xof K.yhi d j⟫
  have := src_lt (k_z (kof K.S (d / 4))) ha
  --> this : src (k_z (kof K.S (d / 4))) a < 48
  rw [sum_comm, ← sum_add_distrib]; sc r hr; simp only [ite_mul, zero_mul]
  --> r : ℕ;  hr : r < 1344
  --> ⊢ Wd (cls K.S (d / 4)) a r * ⟪K.w d a, K.xh d r⟫ = (∑ x ∈ range 1344, if src (k_z (kof K.S (d / 4))) a = x then Wd (cls K.S (d / 4)) a r * ⟪xof K.ylo d x, xof K.ylo d r⟫ else 0) + Wd (cls K.S (d / 4)) a r * ⟪K.w d a, xof K.yhi d r⟫
  rw [sum_ite_eq, if_pos (mem_range.2 (by omega)), l (.inl this), e r, inner_add_right, mul_add]; /-> ⊢ Wd (cls K.S (d / 4)) a r * ⟪K.w d a, xof K.ylo d r⟫ + … = Wd (cls K.S (d / 4)) a r * ⟪K.xh d (src (k_z (kof K.S (d / 4))) a), xof K.ylo d r⟫ + Wd (cls K.S (d / 4)) a r * ⟪K.w d a, xof K.yhi d r⟫ -/ rfl
theorem lo_eq : ∑ d ∈ range 1024, QV 1344 (xof K.ylo d) (Wg (cls K.S (d / 4)))
    = K.YY fun c p e q => ∑ t ∈ range (flen 0 (c * 512 + e)), term0 K.S (flst 0 (c * 512 + e) t) p q := by
  refine Eq.trans ?_ ((fibre3 B (z := 0) (N := 1024) (M := 512) (by omega) 8 512 rfl rfl (fun d m n => xs d m * xs d n) (fun d m _ => xc d m) (fun d _ n => xc d n)
    (fun v => by rw [fkey, if_pos rfl, key0]) (fun d hd m hm n hn => ⟨K.xc_lt hd hm, K.xc_lt hd hn⟩)
    fun c e d m n => BV 168 168 (K.ylo c) (K.ylo e) fun p q => Wg (cls K.S (d / 4)) (p * 8 + m) (q * 8 + n)).trans ?_)
  --> ⊢ … = ∑ d ∈ range 1024, ∑ a ∈ range 8, ∑ m ∈ range 8, xs d a * xs d m * BV 168 168 (K.ylo (xc d a)) (K.ylo (xc d m)) fun p q => Wg (cls K.S (d / 4)) (p * 8 + a) (q * 8 + m)
  · sc d hd; simp only [QV, BV, mul_sum, sum_prod 168 8 (N := 1344) rfl, sum_comm (s := range 168) (t := range 8)]; sc m hm; sc n hn; sc p hp; sc q hq
    --> d : ℕ;  hd : d < 1024;  m : ℕ;  hm : m < 8;  n : ℕ;  hn : n < 8;  p : ℕ;  hp : p < 168;  q : ℕ
    --> hq : q < 168
    --> ⊢ Wg (cls K.S (d / 4)) (p * 8 + m) (q * 8 + n) * ⟪xof K.ylo d (p * 8 + m), xof K.ylo d (q * 8 + n)⟫ = xs d m * xs d n * (Wg (cls K.S (d / 4)) (p * 8 + m) (q * 8 + n) * ⟪K.ylo (xc d m) p, K.ylo (xc d n) q⟫)
    simp only [xof, dm_eq _ hm, dm_eq _ hn, real_inner_smul_left, inner_smul_right]; /-> ⊢ … * (xs d n * (xs d m * …)) = xs d m * xs d n * (Wg (cls K.S (d / 4)) (p * 8 + m) (q * 8 + n) * ⟪K.ylo (xc d m) p, K.ylo (xc d n) q⟫) -/ ring
  --> ⊢ ∑ c ∈ range 512, ∑ e ∈ range 512, ∑ t ∈ range (flen 0 (c * 512 + e)), (fun v => xs (v / 8 / 8) (v / 8 % 8) * xs (v / 8 / 8) (v % 8) * BV 168 168 (K.ylo c) (K.ylo e) fun p q => Wg (cls K.S (v / 8 / 8 / 4)) (p * 8 + v / 8 % 8) (q * 8 + v % 8)) (flst 0 (c * 512 + e) t) = …
  · sc c hc; sc e he; simp only [BV, mul_sum, sum_mul]; rw [← sum_comm_cycle]; sc p hp; sc q hq; sc t ht; rw [term0]; /-> c : ℕ;  hc : c < 512;  e : ℕ;  he : e < 512;  p : ℕ;  hp : p < 168;  q : ℕ;  hq : q < 168;  t : ℕ;  ht : t < flen 0 (c * 512 + e)  ⊢ (long) -/ ring
theorem hi_eq : ∑ d ∈ range 1024, BV 16 1344 (K.w d) (xof K.yhi d) (Wd (cls K.S (d / 4)))
    = ∑ c ∈ range 512, ∑ C ∈ range 256, ∑ p ∈ range 168, cpl K.S c p C * ⟪K.u C, K.yhi c p⟫ := by
  refine Eq.trans ?_ ((fibre3 B (z := 1) (N := 1024) (M := 512) (by omega) 16 256 rfl rfl (fun d a m => zs d a * xs d m) (fun d _ m => xc d m) (fun d a _ => zu d a)
    (fun v => by rw [fkey, if_neg one_ne_zero, if_pos rfl, key1]) (fun d hd m hm n hn => ⟨K.xc_lt hd hn, K.zu_lt hd hm⟩)
    fun c C d a m => ∑ p ∈ range 168, Wd (cls K.S (d / 4)) a (p * 8 + m) * ⟪K.u C, K.yhi c p⟫).trans ?_)
  --> ⊢ … = ∑ d ∈ range 1024, ∑ a ∈ range 16, ∑ m ∈ range 8, zs d a * xs d m * ∑ p ∈ range 168, Wd (cls K.S (d / 4)) a (p * 8 + m) * ⟪K.u (zu d a), K.yhi (xc d m) p⟫
  · sc d hd; sc a ha; simp only [mul_sum]; rw [sum_prod 168 8 (N := 1344) rfl, sum_comm]; sc m hm; sc p hp
    --> d : ℕ;  hd : d < 1024;  a : ℕ;  ha : a < 16;  m : ℕ;  hm : m < 8;  p : ℕ;  hp : p < 168
    --> ⊢ Wd (cls K.S (d / 4)) a (p * 8 + m) * ⟪K.w d a, xof K.yhi d (p * 8 + m)⟫ = zs d a * xs d m * (Wd (cls K.S (d / 4)) a (p * 8 + m) * ⟪K.u (zu d a), K.yhi (xc d m) p⟫)
    simp only [xof, dm_eq _ hm, inner_smul_right]; obtain k | ⟨-, k | k⟩ := B.2.2.2.1 _ K.hS d hd m hm
    --> k : xs d m = 0  ⊢ Wd (cls K.S (d / 4)) a (p * 8 + m) * (xs d m * ⟪K.w d a, K.yhi (xc d m) p⟫) = …
    · simp [k]
    --> k : k_z (kof K.S (d / 4)) ≠ 2
    --> ⊢ Wd (cls K.S (d / 4)) a (p * 8 + m) * (xs d m * ⟪K.w d a, K.yhi (xc d m) p⟫) = …
    · rw [w, zd, K.xh_src hd k ha, real_inner_smul_left]; /-> ⊢ Wd (cls K.S (d / 4)) a (p * 8 + m) * (xs d m * (zs d a * ⟪K.u (zu d a), K.yhi (xc d m) p⟫)) = … -/ ring
    --> k : nlo K.S (xc d m) = 168
    --> ⊢ Wd (cls K.S (d / 4)) a (p * 8 + m) * (xs d m * ⟪K.w d a, K.yhi (xc d m) p⟫) = …
    · simp [yhi, k, hp]
  --> ⊢ ∑ c ∈ range 512, ∑ e ∈ range 256, ∑ t ∈ range (flen 1 (c * 256 + e)), (fun v => zs (v / 8 / 16) (v / 8 % 16) * xs (v / 8 / 16) (v % 8) * ∑ p ∈ range 168, Wd (cls K.S (v / 8 / 16 / 4)) (v / 8 % 16) (p * 8 + v % 8) * ⟪K.u e, K.yhi c p⟫) (flst 1 (c * 256 + e) t) = …
  · sc c hc; sc e he; simp only [cpl, mul_sum, sum_mul]; rw [sum_comm]; sc p hp; sc t ht; rw [term1]; /-> c : ℕ;  hc : c < 512;  e : ℕ;  he : e < 256;  p : ℕ;  hp : p < 168;  t : ℕ;  ht : t < flen 1 (c * 256 + e)  ⊢ (long) -/ ring
omit B in
theorem hi_le (hc : c < 512) : 0 ≤ ∑ C ∈ range 256, ∑ p ∈ range 168, cpl K.S c p C * ⟪K.u C, K.yhi c p⟫ + k_m (kof K.S (c / 2)) * K.NH c + QV 256 K.u (Hm K.S c) := by
  have m := (K.ok G (show c / 2 < 256 by omega)).mu
  --> m : 0 < k_m (kof K.S (c / 2))
  have e (C D) : Hm K.S c C D = ∑ p ∈ range 168, (if p < nlo K.S c then 0 else cpl K.S c p C * cpl K.S c p D) / (4 * k_m (kof K.S (c / 2))) := by
    rw [← sum_div]; refine memo ?_; /-> ⊢ flen 1 (c * 256 + C) = 0 ∨ flen 1 (c * 256 + D) = 0 → 0 = (∑ p ∈ range 168, if p < nlo K.S c then 0 else cpl K.S c p C * cpl K.S c p D) / (4 * k_m (kof K.S (c / 2))) -/ rintro (h | h) <;> simp only [cpl, h, sum_range_zero, mul_zero, zero_mul, ite_self, sum_const_zero, zero_div]
  rw [funext₂ e, QV_sum, sum_comm, NH, mul_sum, ← sum_add_distrib, ← sum_add_distrib]; refine sum_nonneg fun p _ => ?_
  --> p : ℕ;  x✝ : p ∈ range 168
  --> ⊢ 0 ≤ ∑ x ∈ range 256, cpl K.S c p x * ⟪K.u x, K.yhi c p⟫ + k_m (kof K.S (c / 2)) * ⟪K.yhi c p, K.yhi c p⟫ + QV 256 K.u fun a b => (if p < nlo K.S c then 0 else cpl K.S c p a * cpl K.S c p b) / (4 * k_m (kof K.S (c / 2)))
  generalize k_m _ = k at m
  --> k : ℝ;  m : 0 < k  ⊢ 0 ≤ … + k * ⟪K.yhi c p, K.yhi c p⟫ + QV 256 K.u fun a b => … / (4 * k)
  by_cases h : p < nlo K.S c <;> simp only [yhi, h, if_true, if_false]
  --> h : p < nlo K.S c
  --> ⊢ 0 ≤ ∑ x ∈ range 256, cpl K.S c p x * ⟪K.u x, 0⟫ + k * ⟪0, 0⟫ + QV 256 K.u fun a b => 0 / (4 * k)
  · simp [QV]
  --> h : ¬p < nlo K.S c
  --> ⊢ 0 ≤ ∑ x ∈ range 256, cpl K.S c p x * ⟪K.u x, K.y c p⟫ + k * ⟪K.y c p, K.y c p⟫ + QV 256 K.u fun a b => cpl K.S c p a * cpl K.S c p b / (4 * k)
  obtain ⟨x, a, b⟩ : ∃ x : Fock, ∑ C ∈ range 256, cpl K.S c p C * ⟪K.u C, K.y c p⟫ = ⟪x, K.y c p⟫ ∧ QV 256 K.u (fun C D => cpl K.S c p C * cpl K.S c p D / (4 * k)) = ⟪x, x⟫ / (4 * k) := by
    refine ⟨∑ C ∈ range 256, cpl K.S c p C • K.u C, by simp only [sum_inner, real_inner_smul_left], ?_⟩
    --> ⊢ … = ⟪∑ C ∈ range 256, cpl K.S c p C • K.u C, ∑ C ∈ range 256, cpl K.S c p C • K.u C⟫ / (4 * k)
    rw [sum_inner, sum_div]; sc C hC; rw [inner_sum, sum_div]; sc D hD; rw [real_inner_smul_left, inner_smul_right]; /-> C : ℕ;  hC : C < 256;  D : ℕ;  hD : D < 256  ⊢ (fun C D => …) C D * ⟪K.u C, K.u D⟫ = cpl K.S c p C * (cpl K.S c p D * ⟪K.u C, K.u D⟫) / (4 * k) -/ ring
  have := real_inner_self_nonneg (x := x + (2 * k) • K.y c p)
  --> this : 0 ≤ ⟪x + (2 * k) • K.y c p, x + (2 * k) • K.y c p⟫
  rw [real_inner_add_add_self, real_inner_smul_left, inner_smul_right, inner_smul_right] at this
  --> this : 0 ≤ ⟪x, x⟫ + 2 * (2 * k * ⟪x, K.y c p⟫) + 2 * k * (2 * k * ⟪K.y c p, K.y c p⟫)
  rw [a, b, add_div' _ _ _ (by positivity)]; /-> ⊢ 0 ≤ ((⟪x, K.y c p⟫ + k * ⟪K.y c p, K.y c p⟫) * (4 * k) + ⟪x, x⟫) / (4 * k) -/ exact div_nonneg (by linarith) (by positivity)
theorem gh_le : K.YY (fun c p e q => if p = q then if c % 2 = e % 2 then if 4 ≤ p then Gh K.S (c / 2) (e / 2) else 0 else 0 else 0)
    + ∑ c ∈ range 512, (k_g (kof K.S (c / 2)) + k_m (kof K.S (c / 2))) * K.NH c ≤ QV 256 K.u fun C D => Gh K.S C D * cpar C 8 * cpar D 8 * (7 - cpop D 0 - cpop D 1) := by
  have g := B.2.2.2.2.1 _ K.hS
  --> g : (psd 256 fun C D => Gh K.S C D) ∧ psd 256 fun C D => Gh K.S C D - if C = D then k_g (kof K.S C) + k_m (kof K.S C) else 0
  refine le_trans (b := ∑ s ∈ range 2, ∑ p ∈ range 164, (QV 256 (fun C => K.ylo (C * 2 + s) (4 + p)) (Gh K.S) + QV 256 (fun C => K.yhi (C * 2 + s) (4 + p)) (Gh K.S))) ?_ (le_trans (le_of_eq ?_) (K.count_le g.1))
  --> ⊢ … ≤ ∑ s ∈ range 2, ∑ p ∈ range 164, (QV 256 (fun C => K.ylo (C * 2 + s) (4 + p)) (Gh K.S) + QV 256 (fun C => K.yhi (C * 2 + s) (4 + p)) (Gh K.S))
  · simp only [sum_add_distrib]; refine add_le_add (le_of_eq ?_) ?_
    --> ⊢ … = ∑ x ∈ range 2, ∑ x_1 ∈ range 164, QV 256 (fun C => K.ylo (C * 2 + x) (4 + x_1)) (Gh K.S)
    · simp only [YY, QV, sum_prod 256 2 (N := 512) rfl, sum_comm (s := range 164) (t := range 256)]; rw [sum_comm]; sc s hs; sc C hC; sc D hD
      --> s : ℕ;  hs : s < 2;  C : ℕ;  hC : C < 256;  D : ℕ;  hD : D < 256
      --> ⊢ (∑ j ∈ range 2, BV 168 168 (K.ylo (C * 2 + s)) (K.ylo (D * 2 + j)) fun p q => if p = q then if (C * 2 + s) % 2 = (D * 2 + j) % 2 then if 4 ≤ p then Gh K.S ((C * 2 + s) / 2) ((D * 2 + j) / 2) else 0 else 0 else 0) = ∑ x ∈ range 164, Gh K.S C D * ⟪K.ylo (C * 2 + s) (4 + x), K.ylo (D * 2 + s) (4 + x)⟫
      rw [sum_eq_single_of_mem s (mem_range.2 hs) fun t ht h => by simp only [BV, dm_eq _ hs, dm_eq _ (mem_range.1 ht), if_neg h.symm, ite_self, zero_mul, sum_const_zero],
        ← sum_four 164 (N := 168) rfl fun p => Gh K.S C D * ⟪K.ylo (C * 2 + s) p, K.ylo (D * 2 + s) p⟫]
      --> ⊢ (BV 168 168 (K.ylo (C * 2 + s)) (K.ylo (D * 2 + s)) fun p q => if p = q then if (C * 2 + s) % 2 = (D * 2 + s) % 2 then if 4 ≤ p then Gh K.S ((C * 2 + s) / 2) ((D * 2 + s) / 2) else 0 else 0 else 0) = ∑ s_1 ∈ range 168, if 4 ≤ s_1 then Gh K.S C D * ⟪K.ylo (C * 2 + s) s_1, K.ylo (D * 2 + s) s_1⟫ else 0
      sc p hp; /-> p : ℕ;  hp : p < 168  ⊢ ∑ j ∈ range 168, (fun p q => …) p j * ⟪K.ylo (C * 2 + s) p, K.ylo (D * 2 + s) j⟫ = if 4 ≤ p then Gh K.S C D * ⟪K.ylo (C * 2 + s) p, K.ylo (D * 2 + s) p⟫ else 0 -/ simp only [dm_eq _ hs, if_true, ite_mul, zero_mul, sum_ite_eq, mem_range, hp]
    --> ⊢ … ≤ ∑ x ∈ range 2, ∑ x_1 ∈ range 164, QV 256 (fun C => K.yhi (C * 2 + x) (4 + x_1)) (Gh K.S)
    · rw [sum_prod 256 2 (N := 512) rfl, sum_comm]; sl s hs
      --> s : ℕ;  hs : s < 2
      --> ⊢ ∑ x ∈ range 256, (k_g (kof K.S ((x * 2 + s) / 2)) + k_m (kof K.S ((x * 2 + s) / 2))) * K.NH (x * 2 + s) ≤ ∑ x ∈ range 164, QV 256 (fun C => K.yhi (C * 2 + s) (4 + x)) (Gh K.S)
      refine le_trans (le_of_eq ?_) (sum_le_sum fun p _ => sub_nonneg.1 ((QV_nonneg 256 _ g.2).trans_eq (QV_sub ..)))
      --> ⊢ … = ∑ i ∈ range 164, QV 256 (fun C => K.yhi (C * 2 + s) (4 + i)) fun C D => if C = D then k_g (kof K.S C) + k_m (kof K.S C) else 0
      simp only [QV_diag]; rw [sum_comm]; sc C hC; have := (K.ok G hC).n
      --> C : ℕ;  hC : C < 256;  this : 6 ≤ k_n (kof K.S C)
      --> ⊢ (k_g (kof K.S ((C * 2 + s) / 2)) + k_m (kof K.S ((C * 2 + s) / 2))) * K.NH (C * 2 + s) = ∑ x ∈ range 164, (k_g (kof K.S C) + k_m (kof K.S C)) * ⟪K.yhi (C * 2 + s) (4 + x), K.yhi (C * 2 + s) (4 + x)⟫
      rw [← mul_sum, NH, sum_app 4 164 (N := 168) rfl, (dm_eq _ hs).1, sum_eq_zero (s := range 4) fun p hp => ?_, zero_add]
      --> p : ℕ;  hp : p ∈ range 4  ⊢ ⟪K.yhi (C * 2 + s) p, K.yhi (C * 2 + s) p⟫ = 0
      rw [yhi, nlo, (dm_eq _ hs).1, if_pos (by rw [mem_range] at hp; omega), inner_zero_left]
  --> ⊢ ∑ s ∈ range 2, ∑ p ∈ range 164, (QV 256 (fun C => K.ylo (C * 2 + s) (4 + p)) (Gh K.S) + QV 256 (fun C => K.yhi (C * 2 + s) (4 + p)) (Gh K.S)) = ∑ s ∈ range 2, ∑ p ∈ range 164, QV 256 (fun C => K.y (C * 2 + s) (4 + p)) (Gh K.S)
  · sc s hs; sc p hp; simp only [QV, ← sum_add_distrib]; sc C hC; sc D hD; simp only [Gh, ylo, yhi, nlo, dm_eq _ hs]
    --> s : ℕ;  hs : s < 2;  p : ℕ;  hp : p < 164;  C : ℕ;  hC : C < 256;  D : ℕ;  hD : D < 256  ⊢ (long)
    split_ifs <;> first | omega | simp
theorem var_eq : QV 86272 K.Yv (Hall K.S) = QV 86272 K.Zv (Hvar K.S) := by
  have e {v} (hv : v < 86272) : K.Yv v = if fkey 3 v < 86272 then vsg v • K.Zv (fkey 3 v) else 0 := by
    rw [show fkey 3 v = key3 v by simp [fkey], key3, vsg, Yv]; by_cases h : 256 ≤ v ∧ vp v < 4
    --> h : 256 ≤ v ∧ vp v < 4
    --> ⊢ (if v < 256 then K.u v else K.ylo (vc v) (vp v)) = if (if 256 ≤ v ∧ vp v < 4 then if ys (vc v) (vp v) = 0 then 86272 else yu (vc v) (vp v) else v) < 86272 then (if 256 ≤ v ∧ vp v < 4 then ys (vc v) (vp v) else 1) • K.Zv (if 256 ≤ v ∧ vp v < 4 then if ys (vc v) (vp v) = 0 then 86272 else yu (vc v) (vp v) else v) else 0
    · have c : vc v < 512 := by unfold vc; /-> ⊢ (v - 256) / 168 < 512 -/ omega
      have n := (K.ok G (show vc v / 2 < 256 by omega)).n; have l := K.yu_lt c h.2
      --> n : 6 ≤ k_n (kof K.S (vc v / 2));  l : yu (vc v) (vp v) < 256
      rw [if_pos h, if_pos h, if_neg (by omega), ylo, if_pos (by unfold nlo; omega), K.y_core c h.2]
      --> ⊢ ys (vc v) (vp v) • K.u (yu (vc v) (vp v)) = if (if ys (vc v) (vp v) = 0 then 86272 else yu (vc v) (vp v)) < 86272 then ys (vc v) (vp v) • K.Zv (if ys (vc v) (vp v) = 0 then 86272 else yu (vc v) (vp v)) else 0
      by_cases z : ys (vc v) (vp v) = 0; simp [z]; /-> z : ¬ys (vc v) (vp v) = 0 -/ rw [if_neg z, if_pos (by omega), Zv, if_pos l]
    --> h : ¬(256 ≤ v ∧ vp v < 4)
    --> ⊢ (if v < 256 then K.u v else K.ylo (vc v) (vp v)) = if (if 256 ≤ v ∧ vp v < 4 then if ys (vc v) (vp v) = 0 then 86272 else yu (vc v) (vp v) else v) < 86272 then (if 256 ≤ v ∧ vp v < 4 then ys (vc v) (vp v) else 1) • K.Zv (if 256 ≤ v ∧ vp v < 4 then if ys (vc v) (vp v) = 0 then 86272 else yu (vc v) (vp v) else v) else 0
    · rw [if_neg h, if_neg h, if_pos hv, one_smul, Zv, ylo]; /-> ⊢ (if v < 256 then K.u v else if vp v < nlo K.S (vc v) then K.y (vc v) (vp v) else 0) = if v < 256 then K.u v else if 4 ≤ vp v ∧ vp v < nlo K.S (vc v) then K.y (vc v) (vp v) else 0 -/ split_ifs <;> first | omega | rfl
  refine (fibre2 B (z := 3) (N := 86272) (M := 86272) (by omega) rfl rfl _ (fun a b v w => vsg v * vsg w * Hall K.S v w * ⟪K.Zv a, K.Zv b⟫) fun v hv w hw => ?_).trans ?_
  --> v : ℕ;  hv : v < 86272;  w : ℕ;  hw : w < 86272
  --> ⊢ Hall K.S v w * ⟪K.Yv v, K.Yv w⟫ = if fkey 3 v < 86272 then if fkey 3 w < 86272 then vsg v * vsg w * Hall K.S v w * ⟪K.Zv (fkey 3 v), K.Zv (fkey 3 w)⟫ else 0 else 0
  · rw [e hv, e hw]; /-> ⊢ Hall K.S v w * ⟪if fkey 3 v < 86272 then vsg v • K.Zv (fkey 3 v) else 0, if fkey 3 w < 86272 then vsg w • K.Zv (fkey 3 w) else 0⟫ = … -/ split_ifs <;> simp only [real_inner_smul_left, inner_smul_right, inner_zero_left, inner_zero_right] <;> ring
  --> ⊢ ∑ a ∈ range 86272, ∑ b ∈ range 86272, ∑ t ∈ range (flen 3 a), ∑ u ∈ range (flen 3 b), vsg (flst 3 a t) * vsg (flst 3 b u) * Hall K.S (flst 3 a t) (flst 3 b u) * ⟪K.Zv a, K.Zv b⟫ = QV 86272 K.Zv (Hvar K.S)
  · simp only [QV, Hvar, sum_mul]
omit G in
theorem var_pos : 0 ≤ QV 86272 K.Zv (Hvar K.S) := by
  have s := K.hS
  --> s : K.S < 2
  have n : 4 + K.S ≠ 0 ∧ 4 + K.S ≠ 1 ∧ 4 + K.S ≠ 2 ∧ 4 + K.S ≠ 3 := by omega
  have l (v) : Lab (K.Zv v) (fkey (4 + K.S) v) := by
    simp only [fkey, n, if_false, Nat.add_sub_cancel_left, key4, Zv]; split_ifs; /-> h✝ : v < 256  ⊢ Lab (K.u v) (label K.S v 0 0) -/ exacts [K.lab_u _, K.lab_y .., .inl null_zero]
  refine le_of_le_of_eq ?_ (fibre2 B (z := 4 + K.S) (N := 86272) (M := 64) (by omega) (by simp only [fN, n, if_false]) (by simp only [fK, n, if_false]) _
    (fun a b v w => if a = b then Hvar K.S v w * ⟪K.Zv v, K.Zv w⟫ else 0) fun v hv w hw => ?_).symm
  --> ⊢ 0 ≤ ∑ a ∈ range 64, ∑ b ∈ range 64, ∑ t ∈ range (flen (4 + K.S) a), ∑ u ∈ range (flen (4 + K.S) b), if a = b then Hvar K.S (flst (4 + K.S) a t) (flst (4 + K.S) b u) * ⟪K.Zv (flst (4 + K.S) a t), K.Zv (flst (4 + K.S) b u)⟫ else 0
  · refine sum_nonneg fun a ha => sum_nonneg fun b _ => ?_
    --> a : ℕ;  ha : a ∈ range 64;  b : ℕ;  x✝ : b ∈ range 64
    --> ⊢ 0 ≤ ∑ t ∈ range (flen (4 + K.S) a), ∑ u ∈ range (flen (4 + K.S) b), if a = b then Hvar K.S (flst (4 + K.S) a t) (flst (4 + K.S) b u) * ⟪K.Zv (flst (4 + K.S) a t), K.Zv (flst (4 + K.S) b u)⟫ else 0
    by_cases h : a = b; swap; /-> h : ¬a = b -/ simp only [h, if_false, sum_const_zero, le_rfl]
    --> h : a = b
    subst h; simp only [if_true]; obtain h | h := B.2.2.2.2.2.2.1 _ s a (mem_range.1 ha); /-> h : flen (4 + K.S) a = 0  ⊢ 0 ≤ ∑ x ∈ range (flen (4 + K.S) a), ∑ x_1 ∈ range (flen (4 + K.S) a), Hvar K.S (flst (4 + K.S) a x) (flst (4 + K.S) a x_1) * ⟪K.Zv (flst (4 + K.S) a x), K.Zv (flst (4 + K.S) a x_1)⟫ -/ simp [h]
    --> h : a / 8 < 6 ∧ a % 8 < 4
    --> ⊢ 0 ≤ ∑ x ∈ range (flen (4 + K.S) a), ∑ x_1 ∈ range (flen (4 + K.S) a), Hvar K.S (flst (4 + K.S) a x) (flst (4 + K.S) a x_1) * ⟪K.Zv (flst (4 + K.S) a x), K.Zv (flst (4 + K.S) a x_1)⟫
    have := B.2.2.2.2.2.1 _ s _ h.1 _ h.2; rw [Nat.div_add_mod'] at this
    --> this : psd (flen (4 + K.S) a) fun i j => Hvar K.S (flst (4 + K.S) a i) (flst (4 + K.S) a j)
    exact QV_nonneg _ (fun t => K.Zv (flst (4 + K.S) a t)) this
  --> v : ℕ;  hv : v < 86272;  w : ℕ;  hw : w < 86272
  --> ⊢ Hvar K.S v w * ⟪K.Zv v, K.Zv w⟫ = if fkey (4 + K.S) v < 64 then if fkey (4 + K.S) w < 64 then if fkey (4 + K.S) v = fkey (4 + K.S) w then Hvar K.S v w * ⟪K.Zv v, K.Zv w⟫ else 0 else 0 else 0
  · split_ifs with a b c; rfl; rw [(l v).orth (l w) c, mul_zero]; rw [((l w).null b).r, mul_zero]; /-> a : ¬fkey (4 + K.S) v < 64  ⊢ Hvar K.S v w * ⟪K.Zv v, K.Zv w⟫ = 0 -/ rw [(l v).null a, mul_zero]
theorem blk_bound (h : ⟪K.v, K.v⟫ = 1) : Lb K.S ≤ Cst 4 + ∑ c ∈ range 512, (K.YM c + K.YR c) + ∑ d ∈ range 1024, (K.WV d + K.WD d - K.OW d) := by
  have o : ∑ d ∈ range 1024, K.OW d ≤ ∑ c ∈ range 512, K.YR c := by
    unfold OW; rw [sum_dm 1024 16, sum_prod 256 2 (N := 512) rfl]
    --> ⊢ ∑ v ∈ range (1024 * 16), ∑ s ∈ range 2, ∑ b ∈ range 16, K.Ow (v / 16) (v % 16) s b ≤ ∑ i ∈ range 256, ∑ j ∈ range 2, K.YR (i * 2 + j)
    refine (fibre B (z := 2) (N := 1024 * 16) (M := 256) (by omega) rfl rfl _ (fun C v => ∑ s ∈ range 2, ∑ l ∈ range (sz 12), ∑ b ∈ range 16, omv K.S v s l b * K.Rf l b (C * 2 + s)) fun v hv => ?_).trans_le ?_
    --> v : ℕ;  hv : v < 1024 * 16
    --> ⊢ … = if fkey 2 v < 256 then ∑ s ∈ range 2, ∑ l ∈ range (sz 12), ∑ b ∈ range 16, omv K.S v s l b * K.Rf l b (fkey 2 v * 2 + s) else 0
    · rw [show fkey 2 v = zu (v / 16) (v % 16) by simp [fkey], if_pos (K.zu_lt (by omega) (by omega))]; sc s hs; rw [sum_comm]; sc b hb
      --> s : ℕ;  hs : s < 2;  b : ℕ;  hb : b < 16
      --> ⊢ K.Ow (v / 16) (v % 16) s b = ∑ x ∈ range (sz 12), omv K.S v s x b * K.Rf x b (zu (v / 16) (v % 16) * 2 + s)
      simp only [omv, ite_mul, zero_mul, sum_ite_eq, mem_range, (K.ok G (show v / 16 / 4 < 256 by omega)).k, if_true, Ow]
    --> ⊢ ∑ k ∈ range 256, ∑ t ∈ range (flen 2 k), ∑ s ∈ range 2, ∑ l ∈ range (sz 12), ∑ b ∈ range 16, omv K.S (flst 2 k t) s l b * K.Rf l b (k * 2 + s) ≤ …
    sl C hC; rw [sum_comm]; sl s hs; rw [YR, (dm_eq _ hs).1, funext₂ (Rk_eq _), QV_sum, sum_comm]; sl l hl; rw [QV_sum, sum_comm]; sl b hb; rw [QV_mul, ← sum_mul]
    --> C : ℕ;  hC : C < 256;  s : ℕ;  hs : s < 2;  l : ℕ;  hl : l < sz 12;  b : ℕ;  hb : b < 16
    --> ⊢ (∑ i ∈ range (flen 2 C), omv K.S (flst 2 C i) s l b) * K.Rf l b (C * 2 + s) ≤ k_k (kof K.S C) l b * QV 164 (fun R => K.y (C * 2 + s) (4 + R)) (FGF l b b)
    exact mul_le_mul_of_nonneg_right (B.2.2.1 C hC _ K.hS s hs l hl b hb) (FGF_pos (G.1 l hl).1 ..)
  have w := sum_congr rfl fun d hd => K.W_split G B (mem_range.1 hd : d < 1024)
  --> w : ∑ d ∈ range 1024, (K.WV d + K.WD d) = ∑ d ∈ range 1024, (QV 1344 (xof K.ylo d) (Wg (cls K.S (d / 4))) + BV 16 1344 (K.w d) (xof K.yhi d) (Wd (cls K.S (d / 4))))
  have i := sum_nonneg fun c hc => K.hi_le G (mem_range.1 hc : c < 512)
  --> i : 0 ≤ ∑ i ∈ range 512, (∑ C ∈ range 256, ∑ p ∈ range 168, cpl K.S i p C * ⟪K.u C, K.yhi i p⟫ + k_m (kof K.S (i / 2)) * K.NH i + QV 256 K.u (Hm K.S i))
  have p := K.var_pos B; have g := K.gh_le G B
  --> p : 0 ≤ QV 86272 K.Zv (Hvar K.S)
  --> g : (K.YY fun c p e q => if p = q then if c % 2 = e % 2 then if 4 ≤ p then Gh K.S (c / 2) (e / 2) else 0 else 0 else 0) + ∑ c ∈ range 512, (k_g (kof K.S (c / 2)) + k_m (kof K.S (c / 2))) * K.NH c ≤ QV 256 K.u fun C D => Gh K.S C D * cpar C 8 * cpar D 8 * (7 - ↑(cpop D 0) - ↑(cpop D 1))
  have a (f g : ℕ → ℕ → ℕ → ℕ → ℝ) : K.YY (fun c p e q => f c p e q + g c p e q) = K.YY f + K.YY g := by simp only [YY, BV_add, sum_add_distrib]
  have n : ∑ C ∈ range 256, ⟪K.u C, K.u C⟫ = 1 := (K.T_iso ..).trans h
  rw [← K.var_eq G B, all_eq] at p; unfold Hu Hy at p; rw [a, a, QV_sub, QV_sub, QV_sum, QV_diag, ← mul_sum, n] at p
  simp only [add_mul] at g; simp only [sum_add_distrib, sum_sub_distrib, K.lo_eq G B, K.hi_eq G B, YM_eq] at w i g ⊢; linarith
end Ctx
theorem lower_bound (H : F2) (F : Cfg.Facts) (G : Cls.Facts) (B : Blk.Facts) {S} (hS : S < 2) {ψ : Config 7 → ℝ} (p : Pauli (4 + S) ψ) (t : Test ψ) (n : ∫ x, ψ x ^ 2 = 1) :
    Lb S ≤ (molecule 7 (4 + S) nuclei).energy ψ := by
  let K : Ctx := ⟨S, hS, H, F, Fock.embed (4 + S) ψ, fun s => by
    --> s : ℕ  ⊢ (Nn s) (Fock.embed (4 + S) ψ) = (fun s => ↑(spinCount 7 (4 + S) s)) s • Fock.embed (4 + S) ψ
    rw [Nn, Fock.number_embed s t.rapid measurable_const fun _ => le_rfl, ← Fock.embed_smul t.rapid]
    --> ⊢ (Fock.embed (4 + S) fun x => (∑ i with spin (4 + S) i = s, 1) * ψ x) = Fock.embed (4 + S) fun x => … * ψ x
    simp only [sum_const, card_spin (show 4 + S ≤ 7 by omega), nsmul_eq_mul, mul_one]⟩
  exact (K.blk_bound G B ((Fock.inner_embed p t.rapid t.rapid).trans (by simpa only [sq] using n))).trans (K.cls_bound G (two_bound H hS (by omega) p t n))
end QM
end
end

-- Module Up
def Up.Facts : Prop :=
  (∀ «m» : ℕ, «m» < (116 : ℕ) → (∀ «n» : ℕ, «n» < (116 : ℕ) → (((Numerics.«u_u» (Numerics.«tri» «m» «n»)) = (max «m» «n»)) ∧ (((Numerics.«u_v» (Numerics.«tri» «m» «n»)) = (min «m» «n»)) ∧ ((Numerics.«rok» ((210276 : ℕ) + (Numerics.«tri» «m» «n»)) (1 : ℕ) ((Numerics.«sz» (8 : … (the rest restates the numerics in Lean)
section
noncomputable section
namespace QM
set_option maxHeartbeats 100000
open Real Finset Numerics MeasureTheory
namespace UB
open Slater Equiv
theorem keeps_eq {N} (up) (σ : Perm (Fin N)) : keeps up σ = if ∀ i, (σ i).val < up ↔ i.val < up then 1 else 0 := by
  simp [keeps, sameSpin, prod_ite_zero, iff_comm]
theorem young {N up : ℕ} (κ : Fin N → Fin N) (F : Perm (Fin N) → ℝ) (hκ : ∀ j, (κ j).val < up) (hF : ∀ j σ, F (swap (κ j) j * σ) = F σ) (j : Fin N) (hj : up ≤ j.val) :
    ∑ σ, sgn σ * keeps up σ * F σ = ∑ i : Fin N with i.val < up, ∑ σ, sgn σ * keeps up σ * F (σ * swap i j) := by
  set U := univ.filter fun i : Fin N => i.val < up with hU
  --> ⊢ ∑ σ, sgn σ * keeps up σ * F σ = ∑ i ∈ U, ∑ σ, sgn σ * keeps up σ * F (σ * swap i j)
  let T (i k : Fin N) := ∑ σ : Perm (Fin N), if σ k = κ (σ j) then sgn σ * keeps up σ * F (σ * swap i j) else 0
  have a (G : Perm (Fin N) → ℝ) : ∑ k ∈ U, ∑ σ : Perm (Fin N), (if σ k = κ (σ j) then sgn σ * keeps up σ * G σ else 0) = ∑ σ, sgn σ * keeps up σ * G σ := by
    rw [sum_comm]; sc σ hσ; simp only [← σ.eq_symm_apply, sum_ite_eq', keeps_eq]
    --> σ : Perm (Fin N);  hσ : σ ∈ univ
    --> ⊢ (if (Equiv.symm σ) (κ (σ j)) ∈ U then (sgn σ * if ∀ (i : Fin N), ↑(σ i) < up ↔ ↑i < up then 1 else 0) * G σ else 0) = (sgn σ * if ∀ (i : Fin N), ↑(σ i) < up ↔ ↑i < up then 1 else 0) * G σ
    split_ifs with h k k <;> simp; /-> h : (Equiv.symm σ) (κ (σ j)) ∉ U;  k : ∀ (i : Fin N), ↑(σ i) < up ↔ ↑i < up  ⊢ sgn σ = 0 ∨ G σ = 0 -/ exact absurd (by simpa [hU] using (k (σ.symm (κ (σ j)))).1 (by simpa using hκ _)) h
  have f (σ : Perm (Fin N)) (k) (h : σ k = κ (σ j)) (ρ) : F (σ * (swap k j * ρ)) = F (σ * ρ) := by rw [← mul_assoc, mul_swap_eq_swap_mul, h, mul_assoc, hF]
  have b (i) (hi : i ∈ U) (k) (hk : k ∈ U) : T i k + T k i = if i = k then 2 * T i i else 0 := by
    split_ifs with e; /-> e : i = k  ⊢ T i k + T k i = 2 * T i i -/ rw [e, two_mul]
    --> e : ¬i = k  ⊢ T i k + T k i = 0
    simp only [hU, mem_filter, mem_univ, true_and] at hi hk
    --> hi : ↑i < up;  hk : ↑k < up
    have ij : j ≠ i := by omega
    have kj : j ≠ k := by omega
    simp only [T]; rw [← Equiv.sum_comp (Equiv.mulRight (swap i k)) fun σ : Perm (Fin N) => if σ i = κ (σ j) then sgn σ * keeps up σ * F (σ * swap k j) else 0, ← sum_add_distrib]
    --> ⊢ ∑ x, ((if x k = κ (x j) then sgn x * keeps up x * F (x * swap i j) else 0) + if ((Equiv.mulRight (swap i k)) x) i = κ (((Equiv.mulRight (swap i k)) x) j) then sgn ((Equiv.mulRight (swap i k)) x) * keeps up ((Equiv.mulRight (swap i k)) x) * F ((Equiv.mulRight (swap i k)) x * swap k j) else 0) = 0
    refine sum_eq_zero fun σ _ => ?_
    --> σ : Perm (Fin N);  x✝ : σ ∈ univ
    --> ⊢ ((if σ k = κ (σ j) then sgn σ * keeps up σ * F (σ * swap i j) else 0) + if ((Equiv.mulRight (swap i k)) σ) i = κ (((Equiv.mulRight (swap i k)) σ) j) then sgn ((Equiv.mulRight (swap i k)) σ) * keeps up ((Equiv.mulRight (swap i k)) σ) * F ((Equiv.mulRight (swap i k)) σ * swap k j) else 0) = 0
    simp only [coe_mulRight, Perm.mul_apply, swap_apply_left, swap_apply_of_ne_of_ne ij kj]
    --> ⊢ (… + if σ k = κ (σ j) then sgn (σ * swap i k) * keeps up (σ * swap i k) * F (σ * swap i k * swap k j) else 0) = 0
    split_ifs with h; swap; /-> h : ¬σ k = κ (σ j)  ⊢ 0 + 0 = 0 -/ simp
    --> h : σ k = κ (σ j)
    --> ⊢ sgn σ * keeps up σ * F (σ * swap i j) + sgn (σ * swap i k) * keeps up (σ * swap i k) * F (σ * swap i k * swap k j) = 0
    have k1 : keeps up (swap i k) = 1 := by rw [keeps_eq, if_pos]; /-> ⊢ ∀ (i_1 : Fin N), ↑((swap i k) i_1) < up ↔ ↑i_1 < up -/ grind
    have k2 := keeps_mul (up := up) σ (swap i k); simp only [k1, one_mul] at k2
    --> k2 : keeps up (σ * swap i k) = keeps up σ
    rw [k2, mul_assoc σ, show swap i k * swap k j = swap k j * swap i j by ext1; simp only [Perm.mul_apply]; grind, f σ k h]
    --> ⊢ sgn σ * keeps up σ * F (σ * swap i j) + sgn (σ * swap i k) * keeps up σ * F (σ * swap i j) = 0
    simp [sgn, e]
  have c := sum_congr rfl fun i hi => sum_congr rfl (b i hi)
  --> c : ∑ i ∈ U, ∑ x ∈ U, (T i x + T x i) = ∑ i ∈ U, ∑ x ∈ U, if i = x then 2 * T i i else 0
  simp only [sum_add_distrib, sum_comm (f := fun i k => T k i), sum_ite_eq, sum_ite_mem, inter_self, ← mul_sum] at c
  --> c : ∑ x ∈ U, ∑ x_1 ∈ U, T x x_1 + ∑ x ∈ U, ∑ x_1 ∈ U, T x x_1 = 2 * ∑ i ∈ U, T i i
  have d : ∑ i ∈ U, T i i = ∑ σ, sgn σ * keeps up σ * F σ := by
    rw [← a]; sc k hk; sc σ hσ; /-> k : Fin N;  hk : k ∈ U;  σ : Perm (Fin N);  hσ : σ ∈ univ  ⊢ (if σ k = κ (σ j) then sgn σ * keeps up σ * F (σ * swap k j) else 0) = if σ k = κ (σ j) then sgn σ * keeps up σ * F σ else 0 -/ exact if_ctx_congr Iff.rfl (fun h => congrArg _ (by simpa using f σ k h 1)) fun _ => rfl
  rw [d] at c; simp only [T, a] at c; /-> c : ∑ x ∈ U, ∑ σ, sgn σ * keeps up σ * F (σ * swap x j) + ∑ x ∈ U, ∑ σ, sgn σ * keeps up σ * F (σ * swap x j) = 2 * ∑ σ, sgn σ * keeps up σ * F σ -/ linarith
variable {S d e n i j k l : ℕ}
def tau (S e : ℕ) (i : Fin 7) : Fin 7 := Fin.ofNat 7 (Usw S e i)
theorem pure (hS : S < 2) (φ : Fin 7 → Orbital) : PureSpin (4 + S) fun x => ∑ e : Fin 8, slater (4 + S) (fun i => φ (tau S e i)) x := by
  intro j hj x
  --> j : Fin 7;  hj : 4 + S ≤ ↑j;  x : Fin 7 → Space
  --> ⊢ (fun x => …) x = ∑ i with ↑i < 4 + S, (fun x => ∑ e, slater (4 + S) (fun i => φ (tau S (↑e) i)) x) (x ∘ ⇑(swap i j))
  have t : ∀ S < 2, ∀ j : Fin 7, ∃ m : Fin 8, (∀ e : Fin 8, (e ^^^ m) ^^^ m = e) ∧ ∀ (e : Fin 8) i, tau S e (swap (Fin.ofNat 7 (j % (4 + S))) j i) = tau S (e ^^^ m : Fin 8) i := by decide +kernel
  have y := young (up := 4 + S) (fun j : Fin 7 => Fin.ofNat 7 (j % (4 + S))) (fun σ => ∑ e : Fin 8, (∏ i, φ (tau S e (σ i)) (x i)) / √(count 7 (4 + S)))
    (by clear hj; revert S; decide) (fun j σ => by
      --> hj : 4 + S ≤ ↑j✝;  σ : Perm (Fin 7)
      --> ⊢ ∑ e, (∏ i, φ (tau S (↑e) ((swap (Fin.ofNat 7 (↑j % (4 + S))) j * σ) i)) (x i)) / √(count 7 (4 + S)) = ∑ e, (∏ i, φ (tau S (↑e) (σ i)) (x i)) / √(count 7 (4 + S))
      obtain ⟨m, a, b⟩ := t S hS j
      --> m : Fin 8;  a : ∀ (e : Fin 8), e ^^^ m ^^^ m = e
      --> b : ∀ (e : Fin 8) (i : Fin 7), tau S (↑e) ((swap (Fin.ofNat 7 (↑j % (4 + S))) j) i) = tau S (↑(e ^^^ m)) i
      exact Fintype.sum_bijective _ (Function.Involutive.bijective (f := (· ^^^ m)) a) _ _ fun e => by simp only [Perm.mul_apply, b]) j hj
  --> y : ∑ σ, sgn σ * keeps (4 + S) σ * ∑ e, (∏ i, φ (tau S (↑e) (σ i)) (x i)) / √(count 7 (4 + S)) = ∑ i with ↑i < 4 + S, ∑ σ, sgn σ * keeps (4 + S) σ * ∑ e, (∏ i_1, φ (tau S (↑e) ((σ * swap i j) i_1)) (x i_1)) / √(count 7 (4 + S))
  simp only [Slater.expand, sum_comm (s := (univ : Finset (Fin 8))), div_mul_eq_mul_div, mul_div_assoc _ (∏ _i, _), ← mul_sum]
  --> ⊢ ∑ x_1, sgn x_1 * keeps (4 + S) x_1 * ∑ i, (∏ i_1, φ (tau S (↑i) (x_1 i_1)) (x i_1)) / √(count 7 (4 + S)) = ∑ x_1 with ↑x_1 < 4 + S, ∑ x_2, sgn x_2 * keeps (4 + S) x_2 * ∑ i, (∏ i_1, φ (tau S (↑i) (x_2 i_1)) ((x ∘ ⇑(swap x_1 j)) i_1)) / √(count 7 (4 + S))
  refine y.trans ?_; sc i hi; sc σ hσ; refine congrArg _ ?_; sc e he; refine congrArg (· / _) ?_
  --> i : Fin 7;  hi : i ∈ {i | ↑i < 4 + S};  σ : Perm (Fin 7);  hσ : σ ∈ univ;  e : Fin 8;  he : e ∈ univ
  --> ⊢ ∏ i_1, φ (tau S (↑e) ((σ * swap i j) i_1)) (x i_1) = ∏ i_1, φ (tau S (↑e) (σ i_1)) ((x ∘ ⇑(swap i j)) i_1)
  exact Fintype.prod_equiv (swap i j) _ _ fun a => by simp
theorem herm {N up B c h g} (E : Elements (N := N) B c h g) {φ χ : Fin N → Orbital} (hφ : ∀ i, Trial (φ i)) (hχ : ∀ i, Trial (χ i)) :
    B (slater up φ) (slater up χ) = ∑ σ, sgn σ * keeps up σ * element c (fun i => ∫ y, φ i y * χ (σ i) y) (fun i => h (φ i) (χ (σ i))) fun i j => g (φ i * χ (σ i)) (φ j * χ (σ j)) := by
  rw [E.lowdin (s := .of fun i k => sameSpin up i k * ∫ y, φ i y * χ k y) hφ hχ fun _ _ => rfl, sum_element]
  --> ⊢ (∑ σ, sgn σ * element c (fun i => Matrix.of (fun i k => sameSpin up i k * ∫ (y : Space), φ i y * χ k y) i (σ i)) (fun i => sameSpin up i (σ i) * h (φ i) (χ (σ i))) fun i j => sameSpin up i (σ i) * sameSpin up j (σ j) * g (φ i * χ (σ i)) (φ j * χ (σ j))) = …
  simp only [Matrix.of_apply, element_scale]; /-> ⊢ ∑ x, sgn x * ((∏ i, sameSpin up i (x i)) * element c (fun i => ∫ (y : Space), φ i y * χ (x i) y) (fun i => h (φ i) (χ (x i))) fun i j => g (φ i * χ (x i)) (φ j * χ (x j))) = … -/ simp only [keeps, mul_assoc]
def bs (m : ℕ) := pr (sz 8 + m)
def cf (S i : ℕ) := ∑ t ∈ range (u_n S i), Uct S i t • bs (u_i S i t % 116)
def mo (S a : ℕ) := ∑ i ∈ range 56, UU S a i • cf S i
theorem tcf (S i) : Trial (fn (cf S i)) := by rw [cf, fn_sum]; /-> ⊢ Trial fun x => ∑ i_1 ∈ range (u_n S i), Uct S i i_1 * fn (bs (u_i S i i_1 % 116)) x -/ exact .sum _ fun _ _ => (trial_prim _).const_mul _
theorem tmo (S i) : Trial (fn (mo S i)) := by rw [mo, fn_sum]; /-> ⊢ Trial fun x => ∑ i_1 ∈ range 56, UU S i i_1 * fn (cf S i_1) x -/ exact .sum _ fun _ _ => (tcf _ _).const_mul _
theorem h1_eq {w B} (E : Expands Trial B) (h : ∀ m n, B (prim (sz 8 + m)) (prim (sz 8 + n)) = Uh0 w m n) (S i j) : B (fn (cf S i)) (fn (cf S j)) = Uh1 w S i j := by
  have := E (range (u_n S i) ∪ range (u_n S j)) (fun t => if t ∈ range (u_n S i) then Uct S i t else 0) (fun t => if t ∈ range (u_n S j) then Uct S j t else 0)
    (fun t => prim (sz 8 + u_i S i t % 116)) (fun t => prim (sz 8 + u_i S j t % 116)) (fun _ _ => trial_prim _) fun _ _ => trial_prim _
  simp only [ite_mul, mul_ite, zero_mul, mul_zero, sum_ite_mem, union_inter_cancel_left, union_inter_cancel_right, sum_ite_irrel, sum_const_zero, h] at this
  --> this : (B (fun x => ∑ x_1 ∈ range (u_n S i), Uct S i x_1 * prim (sz 8 + u_i S i x_1 % 116) x) fun x => ∑ x_1 ∈ range (u_n S j), Uct S j x_1 * prim (sz 8 + u_i S j x_1 % 116) x) = ∑ x ∈ range (u_n S i), ∑ x_1 ∈ range (u_n S j), Uct S i x * Uh0 w (u_i S i x % 116) (u_i S j x_1 % 116) * Uct S j x_1
  simp only [cf, fn_sum]; /-> ⊢ (B (fun x => ∑ i_1 ∈ range (u_n S i), Uct S i i_1 * fn (bs (u_i S i i_1 % 116)) x) fun x => ∑ i ∈ range (u_n S j), Uct S j i * fn (bs (u_i S j i % 116)) x) = Uh1 w S i j -/ exact this
theorem h_eq (S a b) : form₁ (fun y => -(nuclei.map fun n => n.1 / ‖y - n.2‖).sum) (fn (mo S a)) (fn (mo S b)) = Uh S a b := by
  have E : Expands Trial (form₁ fun y => -(nuclei.map fun n => n.1 / ‖y - n.2‖).sum) := (elements_molecule 7 4 nuclei).one
  simp only [mo, fn_sum, Uh, ← h1_eq (w := 1) E (fun m n => ((hasI_form (V := fun _ => 0) (by fun_prop) (trial_prim (sz 8 + m)) (trial_prim (sz 8 + n))).sub
    (HasI.sum (range 4) fun B _ => (hasI_C B (sz 8 + m) (sz 8 + n)).mul (Zn B)) |>.to (fun x => by
      --> m n : ℕ;  x : Space
      --> ⊢ ∑ k, pd (unit k) (prim (sz 8 + m)) x * pd (unit k) (prim (sz 8 + n)) x / 2 + 0 * (prim (sz 8 + m) x * prim (sz 8 + n) x) - ∑ i ∈ range 4, Zn i * (1 / ‖x - ctr i‖ * (prim (sz 8 + m) x * prim (sz 8 + n) x)) = ∑ k, pd (unit k) (prim (sz 8 + m)) x * pd (unit k) (prim (sz 8 + n)) x / 2 + … x * (prim (sz 8 + m) x * prim (sz 8 + n) x)
      simp only [nuclei_eq, sum_nucleiOf, ctr_eq, sum_range_succ, sum_range_zero]; ring) (by simp [Uh0, oT_form, ev2_eq])).2)]
  --> ⊢ (form₁ … (fun x => ∑ i ∈ range 56, UU S a i * fn (cf S i) x) fun x => ∑ i ∈ range 56, UU S b i * fn (cf S i) x) = ∑ x ∈ range 56, ∑ x_1 ∈ range 56, UU S a x * form₁ (fun y => -(List.map (fun n => n.1 / ‖y - n.2‖) nuclei).sum) (fn (cf S x)) (fn (cf S x_1)) * UU S b x_1
  exact E _ _ _ _ _ (fun _ _ => tcf _ _) fun _ _ => tcf _ _
theorem Uer_eq (r s : ℕ) : Uer r s = er r s := by
  have f (q r i n) : UFm q r i n = F2d q r i := memo fun ⟨h, w, l, t⟩ => by
    --> q i n : ℕ;  x✝ : qok (n + sz 17) q r i = 1 ∧ q_k q = 1 ∧ r ≤ q ∧ i ≤ Utop q r
    --> h : qok (n + sz 17) q r i = 1;  w : q_k q = 1;  l : r ≤ q;  t : i ≤ Utop q r  ⊢ UFt n = F2d q r i
    obtain ⟨a, b, c⟩ := ite_one.1 h
    --> a : d_a (n + sz 17) = q;  b : d_b (n + sz 17) = r;  c : d_i (n + sz 17) = i
    simp only [UFt, a, b, c, F2d, F2k, w, one_ne_zero, if_false, UBt, l, if_true, FCtop, boys_down t, FC]
    --> ⊢ √(π / (qex q + qex r)) ^ 3 * (2 * π / qrho q r * ((-2 * qrho q r) ^ i * if i = Utop q r then boys (Utop q r) (qrho q r * qdist q r) else boys i (qrho q r * qdist q r))) = √(π / (qex q + qex r)) ^ 3 * (2 * π / qrho q r * ((-2 * qrho q r) ^ i * boys i (qrho q r * qdist q r)))
    rw [memo fun h => by rw [h]]
  have g (a b k i n) : UGm a b k i n = G2d a b k i := memo fun h => by
    --> a b k i n : ℕ;  h : qok (n + sz 19) a b i = 1  ⊢ UGt k n = G2d a b k i
    obtain ⟨a, b, c⟩ := ite_one.1 h; /-> h : qok (n + sz 19) a✝ b✝ i = 1;  a : d_a (n + sz 19) = a✝;  b : d_b (n + sz 19) = b✝;  c : d_i (n + sz 19) = i  ⊢ UGt k n = G2d a✝ b✝ k i -/ rw [UGt, a, b, c]
  have f' (q r i) : F2m q r i = F2d q r i := memo fun h => by
    --> q i : ℕ;  h : qok (qpos q r + i) q r i = 1  ⊢ F2t (qpos q r + i) = F2d q r i
    obtain ⟨a, b, c⟩ := ite_one.1 h; rw [F2t, a, b, c]
  have g' (a b k i n) : G2m a b k i n = G2d a b k i := memo fun h => by
    --> a b k i n : ℕ;  h : qok (n + sz 4) a b i = 1  ⊢ G2t k n = G2d a b k i
    obtain ⟨a, b, c⟩ := ite_one.1 h; rw [G2t, a, b, c]
  have h (a b v n) : UHm a b v n = H2d a b v := memo fun ⟨a, b, c⟩ => by rw [UHt, a, b, c]; /-> v n : ℕ;  x✝ : a_c (d_a (n + sz 19)) = a✝ ∧ a_c (d_b (n + sz 19)) = b✝ ∧ d_i (n + sz 19) = v;  a : a_c (d_a (n + sz 19)) = a✝;  b : a_c (d_b (n + sz 19)) = b✝;  c : d_i (n + sz 19) = v  ⊢ UHd a✝ b✝ v = H2d a✝ b✝ v -/ simp only [UHd, H2d, f, g, f', g']
  have h' (a b v n) : H2m a b v n = H2d a b v := memo fun ⟨a, b, c⟩ => by rw [H2t, a, b, c]
  simp only [Uer, er, Ueri, eri, g, g', h, h']
theorem UAll_eq : UAll = max (∑ e ∈ range (u_D 0), Urow e 0) (∑ e ∈ range (u_D 1), Urow e 1) := by
  delta UAll UMax
  extract_lets +onlyGivenNames x; have h : x = UBt := rfl; clear_value x; subst h
  extract_lets +onlyGivenNames x; have h : x = UFt := rfl; clear_value x; subst h
  extract_lets +onlyGivenNames x; have h : x = UFm := rfl; clear_value x; subst h
  extract_lets +onlyGivenNames x; have h : x = UGt := rfl; clear_value x; subst h
  extract_lets +onlyGivenNames x; have h : x = UGm := rfl; clear_value x; subst h
  extract_lets +onlyGivenNames x; have h : x = UHd := rfl; clear_value x; subst h
  extract_lets +onlyGivenNames x; have h : x = UHt := rfl; clear_value x; subst h
  extract_lets +onlyGivenNames x; have h : x = UHm := rfl; clear_value x; subst h
  extract_lets +onlyGivenNames x; have h : x = Ueri := rfl; clear_value x; subst h
  extract_lets +onlyGivenNames x; have h : x = Uer := rfl; clear_value x; subst h
  extract_lets +onlyGivenNames x; have h : x = UEt := rfl; clear_value x; subst h
  extract_lets +onlyGivenNames x; have h : x = UEl := rfl; clear_value x; subst h
  extract_lets +onlyGivenNames x; have h : x = UE1 := rfl; clear_value x; subst h
  extract_lets +onlyGivenNames x; have h : x = UE2 := rfl; clear_value x; subst h
  extract_lets +onlyGivenNames x; have h : x = UE3 := rfl; clear_value x; subst h
  extract_lets +onlyGivenNames x; have h : x = UE4 := rfl; clear_value x; subst h
  extract_lets +onlyGivenNames x; have h : x = UE5 := rfl; clear_value x; subst h
  extract_lets +onlyGivenNames x; have h : x = UE6 := rfl; clear_value x; subst h
  extract_lets +onlyGivenNames x; have h : x = Ug := rfl; clear_value x; subst h
  extract_lets +onlyGivenNames x; have h : x = Uel := rfl; clear_value x; subst h
  extract_lets +onlyGivenNames x; have h : x = UH := rfl; clear_value x; subst h
  --> ⊢ (have Urowx := fun e S => if e < u_D S then Uw e S * ((2 * ∑ d ∈ range e, if 2 < Ulb S d e 0 0 then 0 else Uw d S * UH S d e) + Uw e S * UH S e e) else 0; max (∑ e ∈ range (u_D 0), Urowx e 0) (∑ e ∈ range (u_D 1), Urowx e 1)) = …
  extract_lets +onlyGivenNames x; have h : x = Urow := rfl; clear_value x; subst h
  --> ⊢ … = max (∑ e ∈ range (u_D 0), Urow e 0) (∑ e ∈ range (u_D 1), Urow e 1)
  rfl
variable (H : Up.Facts)
include H
theorem orth (hS : S < 2) (hi : i < 56) (hj : j < 56) : ∫ y, fn (mo S i) y * fn (mo S j) y = if i = j then 1 else 0 := by
  rw [← (orbitals_of_gramSchmidt (n := 56) (M := 56) (b := fun i => fn (cf S i)) (U := UU S) (fun p _ => tcf S p) (Uh1 0 S) (u_C S) (UW S)
    (fun p _ q _ => h1_eq (w := 0) (B := fun f g => ∫ y, f y * g y) expands_overlap (fun m n => (hasI_S _ _).2) S p q) (fun j _ i h => by rw [UW, if_pos h]; rfl) (fun i p => by rw [UU]) (H.2.1 S hS)).overlap i hi j hj, mo, mo, fn_sum, fn_sum]; /-> ⊢ ∫ (y : Space), (fun x => ∑ i_1 ∈ range 56, UU S i i_1 * fn (cf S i_1) x) y * (fun x => ∑ i ∈ range 56, UU S j i * fn (cf S i) x) y = ∫ (y : Space), combine 56 (fun i => fn (cf S i)) (UU S) i y * combine 56 (fun i => fn (cf S i)) (UU S) j y -/ rfl
theorem unp (F : ℕ → RS) (hi : i < 116) (hj : j < 116) (f g) : E4 1 f g (F (u_u (tri i j))) (F (u_v (tri i j))) = E4 1 f g (F i) (F j) := by
  rw [(H.1 i hi j hj).1, (H.1 i hi j hj).2.1]; rcases le_total i j with h | h <;> simp [h]; /-> h : i ≤ j  ⊢ E4 1 f g (F j) (F i) = E4 1 f g (F i) (F j) -/ exact E4_r ..
omit H in
theorem mm (T : ℕ → ℕ → ℝ) (F : ℕ → RS) (h : ∀ i < n, ∀ j < n, ∀ k < n, ∀ l < n, tri k l ≤ tri i j → T (tri i j) (tri k l) = E4 1 (F i) (F j) (F k) (F l))
    (hi : i < n) (hj : j < n) (hk : k < n) (hl : l < n) : T (max (tri i j) (tri k l)) (min (tri i j) (tri k l)) = E4 1 (F i) (F j) (F k) (F l) := by
  rcases le_total (tri k l) (tri i j) with e | e
  --> e : tri k l ≤ tri i j
  · rw [max_eq_left e, min_eq_right e, h i hi j hj k hk l hl e]
  --> e : tri i j ≤ tri k l
  · rw [max_eq_right e, min_eq_left e, h k hk l hl i hi j hj e, E4_s]
theorem g_eq (I : Integ.Facts) (S) (hi : i < 56) (hj : j < 56) (hk : k < 56) (hl : l < 56) : Ug S (tri i j) (tri k l) = E4 1 (mo S i) (mo S j) (mo S k) (mo S l) := by
  have L (x : ℕ) : x % 116 < 116 := by omega
  have W {x : ℕ} (h : x < 56) : x < 116 := by omega
  have e0 {i j} (hi) (hj) (k l) := mm (i := i) (j := j) UEl bs (fun i hi j hj k hk l hl h => by
    --> hi✝¹ : i✝¹ < 56;  hj✝¹ : j✝¹ < 56;  hk✝ : k✝¹ < 56;  hl✝ : l✝¹ < 56;  hi✝ : i✝ < 116;  hj✝ : j✝ < 116
    --> hi : i < 116;  hj : j < 116;  hk : k < 116;  hl : l < 116;  h : tri k l ≤ tri i j
    --> ⊢ UEl (tri i j) (tri k l) = E4 1 (bs i) (bs j) (bs k) (bs l)
    refine Eq.trans ?_ (er_eq I (H.1 i hi j hj).2.2 (H.1 k hk l hl).2.2)
    --> ⊢ UEl (tri i j) (tri k l) = er (210276 + tri i j) (210276 + tri k l)
    have : tri i j < 6786 := by have := Nat.mul_le_mul (show max i j ≤ 115 by omega) (show max i j + 1 ≤ 116 by omega); unfold tri; /-> this : max i j * (max i j + 1) ≤ 115 * 116  ⊢ max i j * (max i j + 1) / 2 + min i j < 6786 -/ omega
    simp only [UEl, UEt, Uer_eq]; split_ifs <;> first | omega | (congr 1 <;> omega)) hi hj (L k) (L l)
  --> e0 : ∀ {i j : ℕ}, i < 116 → j < 116 → ∀ (k l : ℕ), UEl (max (tri i j) (tri (k % 116) (l % 116))) (min (tri i j) (tri (k % 116) (l % 116))) = E4 1 (bs i) (bs j) (bs (k % 116)) (bs (l % 116))
  have e1 {i j k l} (hi : i < 116) (hj : j < 116) (hk : k < 56) (hl : l < 56) : UE1 (tri i j) S (tri k l) = E4 1 (cf S k) (cf S l) (bs i) (bs j) := by
    simp only [UE1, e0 hi hj, E4_4, E4_3]; /-> ⊢ E4 1 (bs i) (bs j) (∑ i ∈ range (u_n S (u_u (tri k l))), Uct S (u_u (tri k l)) i • bs (u_i S (u_u (tri k l)) i % 116)) (∑ i ∈ range (u_n S (u_v (tri k l))), Uct S (u_v (tri k l)) i • bs (u_i S (u_v (tri k l)) i % 116)) = … -/ exact (unp H (cf S) (W hk) (W hl) _ _).trans (E4_s ..)
  have e2 {i j k l} := mm (n := 56) (i := i) (j := j) (k := k) (l := l) (fun x y => UE2 x S y) (cf S) fun i hi j hj k hk l hl h => by
    --> hi✝ : i✝¹ < 56;  hj✝ : j✝¹ < 56;  hk✝ : k✝¹ < 56;  hl✝ : l✝¹ < 56;  h : tri k l ≤ tri i j
    --> ⊢ UE2 (tri i j) S (tri k l) = E4 1 (cf S i) (cf S j) (cf S k) (cf S l)
    simp only [UE2, if_pos h, e1 (L _) (L _) hi hj, E4_4, E4_3]; /-> ⊢ E4 1 (cf S i) (cf S j) (∑ i ∈ range (u_n S (u_u (tri k l))), Uct S (u_u (tri k l)) i • bs (u_i S (u_u (tri k l)) i % 116)) (∑ i ∈ range (u_n S (u_v (tri k l))), Uct S (u_v (tri k l)) i • bs (u_i S (u_v (tri k l)) i % 116)) = … -/ exact unp H (cf S) (W hk) (W hl) _ _
  --> e2 : ∀ {i j k l : ℕ}, i < 56 → j < 56 → k < 56 → l < 56 → UE2 (max (tri i j) (tri k l)) S (min (tri i j) (tri k l)) = E4 1 (cf S i) (cf S j) (cf S k) (cf S l)
  have half {k l} (hk : k < 56) (hl : l < 56) (T : ℕ → ℝ) (f g) (h : ∀ i < 56, ∀ j < 56, T (tri i j) = E4 1 f g (cf S i) (cf S j)) :
      ∑ i ∈ range 56, UU S (u_v (tri k l)) i * ∑ j ∈ range 56, UU S (u_u (tri k l)) j * T (tri j i) = E4 1 f g (mo S k) (mo S l) := by
    rw [← unp H (mo S) (W hk) (W hl), mo, mo, ← E4_4]; sc i hi; refine congrArg _ ?_; rw [← E4_3]; sc j hj; /-> hi✝ : i✝ < 56;  hj✝ : j✝ < 56  ⊢ UU S (u_u (tri k l)) j * T (tri j i) = UU S (u_u (tri k l)) j * E4 1 f g (cf S j) (cf S i) -/ rw [h j hj i hi]
  have e6 {i j k l} (hi : i < 56) (hj : j < 56) (hk : k < 56) (hl : l < 56) (h : u_u (tri i j) ≤ u_u (tri k l)) : UE6 (tri i j) S (tri k l) = E4 1 (mo S i) (mo S j) (mo S k) (mo S l) := by
    simp only [UE6, UE5, if_pos h]
    --> ⊢ ∑ x ∈ range 56, UU S (u_v (tri k l)) x * ∑ j_1 ∈ range 56, UU S (u_u (tri k l)) j_1 * UE4 (tri j_1 x) S (tri i j) = …
    exact half hk hl (fun x => UE4 x S (tri i j)) _ _ fun p hp q hq =>
      (half hi hj (fun y => UE2 (max (tri p q) y) S (min (tri p q) y)) _ _ fun r hr s hs => e2 hp hq hr hs).trans (E4_s ..)
  rw [Ug]; split_ifs with h
  --> h : u_u (tri i j) ≤ u_u (tri k l)
  --> ⊢ UE6 (tri i j) S (tri k l) = E4 1 (mo S i) (mo S j) (mo S k) (mo S l)
  exacts [e6 hi hj hk hl h, (e6 hk hl hi hj (by omega)).trans (E4_s ..)]
omit H in
theorem usp (S i j) : Usp S i = Usp S j ↔ (i < 4 + S ↔ j < 4 + S) := by unfold Usp; /-> ⊢ ((if i < 4 + S then 0 else 1) = if j < 4 + S then 0 else 1) ↔ (i < 4 + S ↔ j < 4 + S) -/ split_ifs <;> simp [*]
theorem perms (hS : S < 2) (F : Perm (Fin 7) → ℝ) (f : ℕ → ℝ) (h : ∀ n σ, (∀ i : Fin 7, u_P S n i = (σ : Perm (Fin 7)) i) → F σ = f n) :
    ∑ σ, sgn σ * keeps (4 + S) σ * F σ = ∑ n ∈ range ((12 + 8 * S) * 12), Usg n S * f n := by
  simp only [keeps_eq, mul_ite, ite_mul, mul_one, mul_zero, zero_mul, ← sum_filter]
  --> ⊢ ∑ a with ∀ (i : Fin 7), ↑(a i) < 4 + S ↔ ↑i < 4 + S, sgn a * F a = …
  have a (σ : Perm (Fin 7)) (k : σ ∈ univ.filter fun σ : Perm (Fin 7) => ∀ i, (σ i).val < 4 + S ↔ i.val < 4 + S) :
      u_I S (finFunctionFinEquiv σ) < (12 + 8 * S) * 12 ∧ ∀ i : Fin 7, u_P S (u_I S (finFunctionFinEquiv σ)) i = σ i := by
    have d (i) (hi : i < 7) : (finFunctionFinEquiv σ : ℕ) / 7 ^ i % 7 = σ ⟨i, hi⟩ := by
      rw [← finFunctionFinEquiv_symm_apply_val (finFunctionFinEquiv σ) ⟨i, hi⟩, symm_apply_apply]
    obtain ⟨p, q⟩ := (H.2.2.2.1 S hS _ (finFunctionFinEquiv σ).2).resolve_left (not_not.2 (sum_eq_zero fun i hi => sum_eq_zero fun j hj => if_pos ⟨by rw [d i (mem_range.1 hi), usp]; /-> i : ℕ;  hi : i ∈ range 7;  j : ℕ;  hj : j ∈ range 7  ⊢ ↑(σ ⟨i, ⋯⟩) < 4 + S ↔ i < 4 + S -/ exact (mem_filter.1 k).2 _,
      by rw [d i (mem_range.1 hi), d j (mem_range.1 hj)]; /-> i : ℕ;  hi : i ∈ range 7;  j : ℕ;  hj : j ∈ range 7  ⊢ ↑(σ ⟨i, ⋯⟩) ≠ ↑(σ ⟨j, ⋯⟩) ∨ i = j -/ simp [Fin.val_inj, em']⟩))
    --> p : u_I S ↑(finFunctionFinEquiv ⇑σ) < (12 + 8 * S) * 12
    --> q : ∀ i < 7, u_P S (u_I S ↑(finFunctionFinEquiv ⇑σ)) i = ↑(finFunctionFinEquiv ⇑σ) / 7 ^ i % 7
    exact ⟨p, fun i => (q i i.2).trans (d i i.2)⟩
  refine sum_bij (fun σ _ => u_I S (finFunctionFinEquiv σ)) (fun σ k => mem_range.2 (a σ k).1) (fun σ k ρ l e => ?_) (fun n hn => ?_) fun σ k => ?_
  --> σ : Perm (Fin 7);  k : σ ∈ {a | ∀ (i : Fin 7), ↑(a i) < 4 + S ↔ ↑i < 4 + S};  ρ : Perm (Fin 7)
  --> l : ρ ∈ {a | ∀ (i : Fin 7), ↑(a i) < 4 + S ↔ ↑i < 4 + S}
  --> e : u_I S ↑(finFunctionFinEquiv ⇑σ) = u_I S ↑(finFunctionFinEquiv ⇑ρ)  ⊢ σ = ρ
  · ext i; rw [← (a σ k).2, ← (a ρ l).2]; /-> i : Fin 7  ⊢ u_P S (u_I S ↑(finFunctionFinEquiv ⇑σ)) ↑i = u_P S (u_I S ↑(finFunctionFinEquiv ⇑ρ)) ↑i -/ exact congrArg (u_P S · i) e
  --> n : ℕ;  hn : n ∈ range ((12 + 8 * S) * 12)
  --> ⊢ ∃ a, ∃ (_ : a ∈ {a | ∀ (i : Fin 7), ↑(a i) < 4 + S ↔ ↑i < 4 + S}), u_I S ↑(finFunctionFinEquiv ⇑a) = n
  · have p (i : Fin 7) := H.2.2.1 S hS n (mem_range.1 hn) i i.2
    --> p : ∀ (i : Fin 7), u_P S n ↑i < 7 ∧ Usp S (u_P S n ↑i) = Usp S ↑i ∧ (2 ≤ ↑i ∨ u_P S (n / 12 * 12) ↑i = u_P S n ↑i) ∧ (∀ j < 7, u_P S n ↑i ≠ u_P S n j ∨ ↑i = j) ∧ u_I S (∑ j ∈ range 7, u_P S n j * 7 ^ j) = n
    refine ⟨ofBijective (fun i => ⟨u_P S n i, (p i).1⟩) (Finite.injective_iff_bijective.1 fun i j e => Fin.ext (((p i).2.2.2.1 j j.2).resolve_left (by simpa using e))),
      mem_filter.2 ⟨mem_univ _, fun i => (usp ..).1 (p i).2.1⟩, ?_⟩
    --> ⊢ u_I S ↑(finFunctionFinEquiv ⇑(ofBijective (fun i => ⟨u_P S n ↑i, ⋯⟩) ⋯)) = n
    exact (congrArg (u_I S) (sum_range fun j => u_P S n j * 7 ^ j).symm).trans (p 0).2.2.2.2
  --> σ : Perm (Fin 7);  k : σ ∈ {a | ∀ (i : Fin 7), ↑(a i) < 4 + S ↔ ↑i < 4 + S}
  --> ⊢ sgn σ * F σ = Usg (u_I S ↑(finFunctionFinEquiv ⇑σ)) S * f (u_I S ↑(finFunctionFinEquiv ⇑σ))
  · refine congrArg₂ _ ?_ (h _ σ (a σ k).2)
    --> ⊢ sgn σ = Usg (u_I S ↑(finFunctionFinEquiv ⇑σ)) S
    rw [sgn, Perm.sign_eq_prod_prod_Iio, Usg, prod_range]; push_cast; refine prod_congr rfl fun j _ => ?_
    --> j : Fin 7;  x✝ : j ∈ univ
    --> ⊢ ∏ i < j, ↑↑(if σ i < σ j then 1 else -1) = ∏ x ∈ range ↑j, if u_P S (u_I S ↑(finFunctionFinEquiv ⇑σ)) x < u_P S (u_I S ↑(finFunctionFinEquiv ⇑σ)) ↑j then 1 else -1
    rw [← Nat.Iio_eq_range, ← Fin.map_valEmbedding_Iio, prod_map]; refine prod_congr rfl fun i _ => ?_
    --> i : Fin 7;  x✝ : i ∈ Iio j
    --> ⊢ ↑↑(if σ i < σ j then 1 else -1) = if u_P S (u_I S ↑(finFunctionFinEquiv ⇑σ)) (Fin.valEmbedding i) < … then 1 else -1
    simp only [Fin.valEmbedding_apply, (a σ k).2, Fin.val_fin_lt]; /-> ⊢ ↑↑(if σ i < σ j then 1 else -1) = if σ i < σ j then 1 else -1 -/ split_ifs <;> simp
omit H in
theorem ulb7 (S d e n) : Ulb S d e n 7 = ∑ i ∈ range 7, Um S d e n i := sum_congr rfl fun i h => if_pos (mem_range.1 h)
omit H in
theorem um_le (S d e n i) : Um S d e n i ≤ 1 := by unfold Um; /-> ⊢ (if u_o S d i = u_o S e (u_P S n i) then 0 else 1) ≤ 1 -/ split_ifs <;> omega
omit H in
theorem uel0 {t} (h : 2 < t) : Uel S d e n t = 0 := by
  rw [Uel, if_neg (by omega), zero_add]; /-> ⊢ (∑ i ∈ range 7, if Um S d e n i + 1 < t then 0 else (if t = Um S d e n i then Uh S (u_o S d i) (u_o S e (u_P S n i)) else 0) + (∑ j ∈ range 7, if j = i then 0 else if t = Um S d e n i + Um S d e n j then Ug S (tri (u_o S d i) (u_o S e (u_P S n i))) (tri (u_o S d j) (u_o S e (u_P S n j))) else 0) / 2) = 0 -/ exact sum_eq_zero fun i _ => if_pos (by have := um_le S d e n i; /-> i : ℕ;  x✝ : i ∈ range 7;  this : Um S d e n i ≤ 1  ⊢ Um S d e n i + 1 < t -/ omega)
theorem ulb_le (hS : S < 2) (hn : n < (12 + 8 * S) * 12) (h : ∀ i < k, u_P S l i = u_P S n i) : Ulb S d e l k ≤ Ulb S d e n 7 := by
  rw [ulb7, Ulb]; sl i hi; have p := H.2.2.1 S hS n hn i hi
  --> i : ℕ;  hi : i < 7
  --> p : u_P S n i < 7 ∧ Usp S (u_P S n i) = Usp S i ∧ (2 ≤ i ∨ u_P S (n / 12 * 12) i = u_P S n i) ∧ (∀ j < 7, u_P S n i ≠ u_P S n j ∨ i = j) ∧ u_I S (∑ j ∈ range 7, u_P S n j * 7 ^ j) = n
  --> ⊢ (if i < k then Um S d e l i else Uout e S (Usp S i) (u_o S d i)) ≤ Um S d e n i
  split_ifs with c; /-> c : i < k  ⊢ Um S d e l i ≤ Um S d e n i -/ simp only [Um, h i c, le_rfl]
  --> c : ¬i < k  ⊢ Uout e S (Usp S i) (u_o S d i) ≤ Um S d e n i
  rw [Uout, Um]; split_ifs with a b <;> try omega
  --> a : (∑ i_1 ∈ range 7, if Usp S i_1 ≠ Usp S i ∨ u_o S e i_1 ≠ u_o S d i then 0 else 1) = 0
  --> b : u_o S d i = u_o S e (u_P S n i)  ⊢ 1 ≤ 0
  have z := sum_eq_zero_iff.1 a _ (mem_range.2 p.1); have := p.2.1; /-> z : (if Usp S (u_P S n i) ≠ Usp S i ∨ u_o S e (u_P S n i) ≠ u_o S d i then 0 else 1) = 0;  this : Usp S (u_P S n i) = Usp S i -/ split_ifs at z <;> omega
theorem UH_eq (hS : S < 2) : UH S d e = ∑ n ∈ range ((12 + 8 * S) * 12), Usg n S * Uel S d e n (Ulb S d e n 7) := by
  rw [UH, sum_prod (12 + 8 * S) 12 rfl]; sc n hn; split_ifs with h
  --> n : ℕ;  hn : n < 12 + 8 * S;  h : 2 < Ulb S d e (n * 12) 2
  --> ⊢ 0 = ∑ j ∈ range 12, Usg (n * 12 + j) S * Uel S d e (n * 12 + j) (Ulb S d e (n * 12 + j) 7)
  · refine (sum_eq_zero fun m hm => ?_).symm; rw [mem_range] at hm
    --> m : ℕ;  hm : m < 12  ⊢ Usg (n * 12 + m) S * Uel S d e (n * 12 + m) (Ulb S d e (n * 12 + m) 7) = 0
    rw [uel0 (h.trans_le (ulb_le H hS (by omega) fun i hi => ?_)), mul_zero]
    --> i : ℕ;  hi : i < 2  ⊢ u_P S (n * 12) i = u_P S (n * 12 + m) i
    rw [← (H.2.2.1 S hS (n * 12 + m) (by omega) i (by omega)).2.2.1.resolve_left (by omega)]; congr 1; /-> ⊢ n * 12 = (n * 12 + m) / 12 * 12 -/ omega
  --> n : ℕ;  hn : n < 12 + 8 * S;  h : ¬2 < Ulb S d e (n * 12) 2
  --> ⊢ (∑ m ∈ range 12, if 2 < Ulb S d e (n * 12 + m) 7 then 0 else Usg (n * 12 + m) S * Uel S d e (n * 12 + m) (Ulb S d e (n * 12 + m) 7)) = ∑ j ∈ range 12, Usg (n * 12 + j) S * Uel S d e (n * 12 + j) (Ulb S d e (n * 12 + j) 7)
  · sc m hm; split_ifs with h; rw [uel0 h, mul_zero]; /-> m : ℕ;  hm : m < 12;  h : ¬2 < Ulb S d e (n * 12 + m) 7  ⊢ … = Usg (n * 12 + m) S * Uel S d e (n * 12 + m) (Ulb S d e (n * 12 + m) 7) -/ rfl
def Dt' (S d : ℕ) := slater (4 + S) fun i : Fin 7 => fn (mo S (u_o S d i))
omit H in
theorem tdt (S d) : Trial (Dt' S d) := trial_slater fun _ => tmo _ _
theorem elem (I : Integ.Facts) (hS : S < 2) (hd : d < u_D S) (he : e < u_D S) :
    UH S d e = form (molecule 7 (4 + S) nuclei) (Dt' S d) (Dt' S e) - Ub S * ∫ x, Dt' S d x * Dt' S e x := by
  have o {d} (hd : d < u_D S) (i : Fin 7) := H.2.2.2.2.1 S hS d hd i i.2
  --> o : ∀ {d : ℕ}, d < u_D S → ∀ (i : Fin 7), u_o S d ↑i < 56
  rw [Dt', Dt', herm (elements_molecule 7 (4 + S) nuclei) (fun _ => tmo _ _) fun _ => tmo _ _, herm elements_overlap (fun _ => tmo _ _) fun _ => tmo _ _, mul_sum, ← sum_sub_distrib, UH_eq H hS]
  simp only [mul_left_comm (Ub S), ← mul_sub]
  refine (perms H hS _ _ fun n σ h => ?_).symm
  --> n : ℕ;  σ : Perm (Fin 7);  h : ∀ (i : Fin 7), u_P S n ↑i = ↑(σ i)  ⊢ (long)
  have p (s : Finset (Fin 7)) : ∏ i ∈ s, ∫ y, fn (mo S (u_o S d i)) y * fn (mo S (u_o S e (σ i))) y = if ∑ i ∈ s, Um S d e n i = 0 then 1 else 0 := by
    simp [orth H hS (o hd _) (o he _), Um, h, prod_ite_zero]
  have g (i j : Fin 7) := g_eq H I S (o hd i) (o he (σ i)) (o hd j) (o he (σ j))
  --> g : ∀ (i j : Fin 7), Ug S (tri (u_o S d ↑i) (u_o S e ↑(σ i))) (tri (u_o S d ↑j) (u_o S e ↑(σ j))) = E4 1 (mo S (u_o S d ↑i)) (mo S (u_o S e ↑(σ i))) (mo S (u_o S d ↑j)) (mo S (u_o S e ↑(σ j)))
  --> ⊢ (long)
  simp only [element, p, h_eq, enuc_eq, Pi.zero_apply, zero_mul, ite_self, sum_const_zero, zero_div, add_zero, Uel, ulb7, sum_range, h, g, E4, two, ker, one_ne_zero, if_false, mul_one_div]
  rw [add_assoc, add_sub_right_comm, sum_div, ← sum_add_distrib]; refine congrArg₂ _ (by split_ifs <;> simp) ?_; sc i hi
  --> i : Fin 7;  hi : i ∈ univ  ⊢ (long)
  have a := add_sum_erase univ (fun i : Fin 7 => Um S d e n i) (mem_univ i)
  --> a : Um S d e n ↑i + ∑ x ∈ univ.erase i, Um S d e n ↑x = ∑ x, Um S d e n ↑x  ⊢ (long)
  have b (j) (k : ¬j = i) : ∑ m ∈ (univ.erase j).erase i, Um S d e n m + Um S d e n i + Um S d e n j = ∑ m : Fin 7, Um S d e n m := by
    rw [sum_erase_add _ _ (by simp [Ne.symm k]), sum_erase_add _ _ (mem_univ j)]
  simp only [mul_ite, mul_one, mul_zero] at a ⊢
  by_cases c : Um S d e n i + 1 < ∑ m : Fin 7, Um S d e n m
  --> c : Um S d e n ↑i + 1 < ∑ m, Um S d e n ↑m  ⊢ (long)
  · rw [if_pos c, if_neg (by omega), sum_eq_zero fun j _ => ?_]; /-> ⊢ 0 + 0 / 2 = 0 -/ simp
    --> j : Fin 7;  x✝ : j ∈ univ
    --> ⊢ (if j = i then 0 else if ∑ i ∈ (univ.erase j).erase i, Um S d e n ↑i = 0 then ∫ (y : Space) (z : Space), (fn (mo S (u_o S d ↑i)) * fn (mo S (u_o S e ↑(σ i)))) y * (fn (mo S (u_o S d ↑j)) * fn (mo S (u_o S e ↑(σ j)))) z / ‖y - z‖ else 0) = 0
    have := um_le S d e n j
    --> this : Um S d e n ↑j ≤ 1
    split_ifs with k <;> first | rfl | (have := b j k; omega)
  --> c : ¬Um S d e n ↑i + 1 < ∑ m, Um S d e n ↑m  ⊢ (long)
  · rw [if_neg c]; refine congrArg₂ _ (if_congr (by omega) rfl rfl) (congrArg (· / _) ?_); sc j hj
    --> j : Fin 7;  hj : j ∈ univ  ⊢ (long)
    exact if_ctx_congr Fin.ext_iff (fun _ => rfl) fun k => if_congr (by have := b j (by omega); omega) rfl rfl
def psi (S : ℕ) (x : Config 7) := ∑ d ∈ range (u_D S), Uw d S * Dt' S d x
theorem psi_pure (hS : S < 2) : PureSpin (4 + S) (psi S) := by
  have e (x) : psi S x = ∑ I ∈ range (u_N S), u_w S (u_x S I 0) * ∑ e : Fin 8, slater (4 + S) (fun i => fn (mo S (u_o S (u_x S I 0) (tau S e i)))) x := by
    simp only [psi, Uw, Nat.cast_sum, sum_mul, mul_sum]; rw [sum_comm]; sc I hI; rw [sum_comm, sum_range]; sc e he
    --> I : ℕ;  hI : I < u_N S;  e : Fin 8;  he : e ∈ univ
    --> ⊢ ∑ x_1 ∈ range (u_D S), ↑(if u_x S I ↑e = x_1 then 1 else 0) * u_w S x_1 * Dt' S x_1 x = u_w S (u_x S I 0) * …
    obtain ⟨a, b, c⟩ := H.2.2.2.2.2.1 S hS I hI e e.2
    --> a : u_x S I ↑e < u_D S;  b : u_w S (u_x S I ↑e) = u_w S (u_x S I 0)
    --> c : ∀ i < 7, u_o S (u_x S I ↑e) i = u_o S (u_x S I 0) (Usw S (↑e) i % 7)
    simp [a, b, Dt', c, tau]
  intro j hj x; simp only [e]; rw [sum_comm]; sc I hI; rw [← mul_sum]
  --> j : Fin 7;  hj : 4 + S ≤ ↑j;  x : Fin 7 → Space;  I : ℕ;  hI : I < u_N S
  --> ⊢ u_w S (u_x S I 0) * ∑ e, slater (4 + S) (fun i => fn (mo S (u_o S (u_x S I 0) ↑(tau S (↑e) i)))) x = u_w S (u_x S I 0) * ∑ i with ↑i < 4 + S, ∑ e, slater (4 + S) (fun i => fn (mo S (u_o S (u_x S I 0) ↑(tau S (↑e) i)))) (x ∘ ⇑(swap i j))
  exact congrArg _ (pure hS (fun i => fn (mo S (u_o S (u_x S I 0) i))) j hj x)
theorem psi_lt (I : Integ.Facts) (hS : S < 2) : (molecule 7 (4 + S) nuclei).energy (psi S) < Ub S * ∫ x, psi S x ^ 2 := by
  refine sub_neg.1 (lt_of_eq_of_lt ?_ (show ∑ e ∈ range (u_D S), Urow e S < 0 by
    have := H.2.2.2.2.2.2.1; rw [UAll_eq, max_lt_iff] at this; interval_cases S; /-> this : ∑ e ∈ range (u_D 0), Urow e 0 < 0 ∧ ∑ e ∈ range (u_D 1), Urow e 1 < 0;  hS : 0 < 2  ⊢ ∑ e ∈ range (u_D 0), Urow e 0 < 0 -/ exacts [this.1, this.2]))
  --> ⊢ … - … = ∑ e ∈ range (u_D S), Urow e S
  trans ∑ d ∈ range (u_D S), ∑ e ∈ range (u_D S), Uw d S * UH S d e * Uw e S
  --> ⊢ … = ∑ d ∈ range (u_D S), ∑ e ∈ range (u_D S), Uw d S * UH S d e * Uw e S
  · simp only [← form_self, sq]; unfold psi
    --> ⊢ (form (molecule 7 (4 + S) nuclei) (fun x => ∑ d ∈ range (u_D S), Uw d S * Dt' S d x) fun x => ∑ d ∈ range (u_D S), Uw d S * Dt' S d x) - Ub S * ∫ (x : Config 7), (∑ d ∈ range (u_D S), Uw d S * Dt' S d x) * ∑ d ∈ range (u_D S), Uw d S * Dt' S d x = …
    rw [(elements_molecule 7 (4 + S) nuclei).sums _ _ _ _ _ (fun d _ => tdt S d) fun d _ => tdt S d]
    --> ⊢ ∑ i ∈ range (u_D S), ∑ j ∈ range (u_D S), Uw i S * form (molecule 7 (4 + S) nuclei) (Dt' S i) (Dt' S j) * Uw j S - … = …
    have := (elements_overlap (N := 7)).sums (range (u_D S)) (Uw · S) (Uw · S) _ _ (fun d _ => tdt S d) fun d _ => tdt S d
    --> this : ∫ (x : Config 7), (fun x => ∑ i ∈ range (u_D S), Uw i S * Dt' S i x) x * (fun x => ∑ i ∈ range (u_D S), Uw i S * Dt' S i x) x = ∑ i ∈ range (u_D S), ∑ j ∈ range (u_D S), (Uw i S * ∫ (x : Config 7), Dt' S i x * Dt' S j x) * Uw j S
    beta_reduce at this; rw [this, mul_sum, ← sum_sub_distrib]; sc d hd; rw [mul_sum, ← sum_sub_distrib]; sc e he; rw [elem H I hS hd he]; /-> this : ∫ (x : Config 7), (∑ i ∈ range (u_D S), Uw i S * Dt' S i x) * … = …;  d : ℕ;  hd : d < u_D S;  e : ℕ;  he : e < u_D S  ⊢ Uw d S * form (molecule 7 (4 + S) nuclei) (Dt' S d) (Dt' S e) * Uw e S - Ub S * ((Uw d S * ∫ (x : Config 7), Dt' S d x * Dt' S e x) * Uw e S) = Uw d S * (form (molecule 7 (4 + S) nuclei) (Dt' S d) (Dt' S e) - Ub S * ∫ (x : Config 7), Dt' S d x * Dt' S e x) * Uw e S -/ ring
  --> ⊢ ∑ d ∈ range (u_D S), ∑ e ∈ range (u_D S), Uw d S * UH S d e * Uw e S = ∑ e ∈ range (u_D S), Urow e S
  suffices ∀ n ≤ u_D S, ∑ d ∈ range n, ∑ e ∈ range n, Uw d S * UH S d e * Uw e S = ∑ e ∈ range n, Urow e S from this _ le_rfl
  --> ⊢ ∀ n ≤ u_D S, ∑ d ∈ range n, ∑ e ∈ range n, Uw d S * UH S d e * Uw e S = ∑ e ∈ range n, Urow e S
  intro n hn; induction n with
  --> hn : 0 ≤ u_D S  ⊢ ∑ d ∈ range 0, ∑ e ∈ range 0, Uw d S * UH S d e * Uw e S = ∑ e ∈ range 0, Urow e S
  | zero => rfl
  | succ n ih =>
    --> n : ℕ
    --> ih : n ≤ u_D S → ∑ d ∈ range n, ∑ e ∈ range n, Uw d S * UH S d e * Uw e S = ∑ e ∈ range n, Urow e S
    --> hn : n + 1 ≤ u_D S
    --> ⊢ ∑ d ∈ range (n + 1), ∑ e ∈ range (n + 1), Uw d S * UH S d e * Uw e S = ∑ e ∈ range (n + 1), Urow e S
    simp only [sum_range_succ, sum_add_distrib, ih (by omega)]
    --> ⊢ ∑ e ∈ range n, Urow e S + ∑ e ∈ range n, Uw n S * UH S n e * Uw e S + (∑ x ∈ range n, Uw x S * UH S x n * Uw n S + Uw n S * UH S n n * Uw n S) = ∑ e ∈ range n, Urow e S + Urow n S
    have a : ∑ e ∈ range n, Uw n S * UH S n e * Uw e S = ∑ d ∈ range n, Uw d S * UH S d n * Uw n S := by
      sc d hd; rw [elem H I hS hn (by omega), elem H I hS (by omega) hn, form_comm]; simp only [mul_comm (Dt' S n _)]; /-> d : ℕ;  hd : d < n  ⊢ Uw n S * (form (molecule 7 (4 + S) nuclei) (Dt' S d) (Dt' S n) - Ub S * ∫ (x : Config 7), Dt' S d x * Dt' S n x) * Uw d S = Uw d S * (form (molecule 7 (4 + S) nuclei) (Dt' S d) (Dt' S n) - Ub S * ∫ (x : Config 7), Dt' S d x * Dt' S n x) * Uw n S -/ ring
    have b (d) : (if 2 < Ulb S d n 0 0 then 0 else Uw d S * UH S d n) = Uw d S * UH S d n := ite_eq_right_iff.2 fun h => by
      --> d : ℕ;  h : 2 < Ulb S d n 0 0  ⊢ 0 = Uw d S * UH S d n
      rw [UH_eq H hS, sum_eq_zero fun m hm => by rw [uel0 (h.trans_le (ulb_le H hS (mem_range.1 hm) (by simp))), mul_zero], mul_zero]
    rw [a, ← sum_mul, Urow, if_pos (by omega)]; simp only [b]; /-> ⊢ ∑ e ∈ range n, Urow e S + (∑ i ∈ range n, Uw i S * UH S i n) * Uw n S + ((∑ i ∈ range n, Uw i S * UH S i n) * Uw n S + Uw n S * UH S n n * Uw n S) = ∑ e ∈ range n, Urow e S + Uw n S * (2 * ∑ i ∈ range n, Uw i S * UH S i n + Uw n S * UH S n n) -/ ring
theorem upper (I : Integ.Facts) (hS : S < 2) : Regular ((molecule 7 (4 + S) nuclei).restrict (PureSpin (4 + S))) ∧ ((molecule 7 (4 + S) nuclei).restrict (PureSpin (4 + S))).groundEnergy < Ub S := by
  have t : Trial (psi S) := .sum _ fun d _ => (tdt S d).const_mul _
  have p : Pauli (4 + S) (psi S) := fun i j a b x => by simp only [psi, Dt', pauli_slater _ i j a b, mul_neg, sum_neg_distrib]
  have a := ((smoothable_pauli (4 + S)).and (smoothable_spin (4 + S))).admits t ⟨p, psi_pure H hS⟩
  --> a : Admits (fun ψ => Pauli (4 + S) ψ ∧ ∀ (j : Fin 7), 4 + S ≤ ↑j → ∀ (x : Config 7), ψ x = ∑ i with ↑i < 4 + S, ψ (x ∘ ⇑(swap i j))) (psi S)
  have l := psi_lt H I hS
  --> l : (molecule 7 (4 + S) nuclei).energy (psi S) < Ub S * ∫ (x : Config 7), psi S x ^ 2
  have R := regular_molecule 7 (4 + S) nuclei
  --> R : Regular (molecule 7 (4 + S) nuclei)
  have r : Regular ((molecule 7 (4 + S) nuclei).restrict (PureSpin (4 + S))) := R.restrict a (lt_of_le_of_ne (by positivity) fun z =>
    lt_irrefl _ (R.groundEnergy_lt ((smoothable_pauli _).admits t p) (by simpa [← z] using l))) fun t f g _ _ hf hg j hj x => by
      --> t : ℝ;  f g : Config 7 → ℝ;  x✝¹ : Test f;  x✝ : Test g;  hf : PureSpin (4 + S) f
      --> hg : PureSpin (4 + S) g;  j : Fin 7;  hj : 4 + S ≤ ↑j;  x : Fin 7 → Space
      --> ⊢ (fun x => t * f x + g x) x = ∑ i with ↑i < 4 + S, (fun x => t * f x + g x) (x ∘ ⇑(swap i j))
      simp only [sum_add_distrib, ← mul_sum, ← hf j hj x, ← hg j hj x]
  exact ⟨r, r.groundEnergy_lt a l⟩
end UB
end QM
end
end

-- Module Main
def Main.Facts : Prop :=
  ((0.6152645 : ℝ) ≤ ((Numerics.«Lb» (1 : ℕ)) - (Numerics.«Ub» (0 : ℕ)))) ∧
  (((Numerics.«Ub» (1 : ℕ)) - (Numerics.«Lb» (0 : ℕ))) ≤ (0.8353142 : ℝ)) ∧
  True
theorem Facts.Integ (h : _root_.Facts) : Integ.Facts :=
  ⟨h.1, trivial⟩
theorem Facts.One (h : _root_.Facts) : One.Facts :=
  ⟨h.2.1, h.2.2.1, h.2.2.2.1, trivial⟩
theorem Facts.Mesh (h : _root_.Facts) : Mesh.Facts :=
  ⟨h.2.2.2.2.1, h.2.2.2.2.2.1, h.2.2.2.2.2.2.1, trivial⟩
theorem Facts.Two (h : _root_.Facts) : Two.Facts :=
  ⟨h.2.2.2.2.2.2.2.1, h.2.2.2.2.2.2.2.2.1, h.2.2.2.2.2.2.2.2.2.1, h.2.2.2.2.2.2.2.2.2.2.1, h.2.2.2.2.2.2.2.2.2.2.2.1, trivial⟩
theorem Facts.Cfg (h : _root_.Facts) : Cfg.Facts :=
  ⟨h.2.2.2.2.2.2.2.2.2.2.2.2.1, h.2.2.2.2.2.2.2.2.2.2.2.2.2.1, h.2.2.2.2.2.2.2.2.2.2.2.2.2.2.1, trivial⟩
theorem Facts.Cls (h : _root_.Facts) : Cls.Facts := …  -- left out, as it's much like another proof
theorem Facts.Blk (h : _root_.Facts) : Blk.Facts := …  -- left out, as it's much like another proof
theorem Facts.Up (h : _root_.Facts) : Up.Facts := …  -- left out, as it's much like another proof
theorem Facts.Main (h : _root_.Facts) : Main.Facts := …  -- left out, as it's much like another proof
section
open QM Numerics in
theorem both (h : Facts) {S : ℕ} (hS : S < 2) :
    Lb S ≤ ((molecule 7 (4 + S) nuclei).restrict (PureSpin (4 + S))).groundEnergy ∧ ((molecule 7 (4 + S) nuclei).restrict (PureSpin (4 + S))).groundEnergy < Ub S := by
  have u := UB.upper h.Up h.Integ hS
  --> u : Regular ((molecule 7 (4 + S) nuclei).restrict (PureSpin (4 + S))) ∧ ((molecule 7 (4 + S) nuclei).restrict (PureSpin (4 + S))).groundEnergy < Ub S
  exact ⟨u.1.le_groundEnergy_iff_states.2 fun ψ s => lower_bound ⟨h.Integ, h.One, h.Mesh, h.Two⟩ h.Cfg h.Cls h.Blk hS s.2.2.1.1 ⟨s.1, s.2.1⟩ s.2.2.2, u.2⟩
theorem main : Facts → Claim (0.6152645) ∧ ¬Claim (0.8353142) := by
  intro h
  --> h : Facts
  have a : _ ≤ reference.groundEnergy ∧ reference.groundEnergy < _ := both h (S := 0) (by omega)
  --> a : Numerics.Lb 0 ≤ reference.groundEnergy ∧ reference.groundEnergy < Numerics.Ub 0
  have b : _ ≤ states.groundEnergy ∧ states.groundEnergy < _ := both h (S := 1) (by omega)
  --> b : Numerics.Lb 1 ≤ states.groundEnergy ∧ states.groundEnergy < Numerics.Ub 1
  obtain ⟨l, u, -⟩ := h.Main
  --> l : 0.6152645 ≤ Numerics.Lb 1 - Numerics.Ub 0;  u : Numerics.Ub 1 - Numerics.Lb 0 ≤ 0.8353142
  unfold Claim quantity; /-> ⊢ 0.6152645 ≤ states.groundEnergy - reference.groundEnergy ∧ ¬0.8353142 ≤ states.groundEnergy - reference.groundEnergy -/ constructor <;> norm_num at l u ⊢ <;> linarith [a.1, a.2, b.1, b.2]
end
```
